# The excess free energy per particle of a two-dimensional crystal of magnetic colloids at kT = 1: bounds proved in Lean

## Problem

I want rigorous lower and upper bounds on the excess free energy per particle of a two-dimensional crystal of magnetic colloids at kT = 1. That is the Helmholtz free energy, less that of an ideal gas of the same particles at the same density and temperature. The particles are classical. They move in a plane, and interact by the potential 14/r^3. There are 2n² of them in a rectangle that is n wide and √3 times as long, in the limit of large n. You may not assume that they form a lattice.

## Result

The exact value is between 81.13402 and 81.93978. The bounds differ by 0.98% of the upper one.

## The claim in Lean 4

```lean
import Mathlib

open MeasureTheory

abbrev Space := EuclideanSpace ℝ (Fin 2)

/-- The energy of two particles that are `r` apart. -/
noncomputable def pair (r : ℝ) : ℝ :=
  14 / r ^ 3

/-- The potential energy of particles at `x`. -/
noncomputable def potential {N : ℕ} (x : Fin N → Space) : ℝ :=
  ∑ i, ∑ j ∈ Finset.Iio i, pair ‖x i - x j‖

/-- The arrangements of `N` particles in a rectangle of `L` by `√3 * L`. -/
def box (N : ℕ) (L : ℝ) : Set (Fin N → Space) :=
  {x | ∀ i, x i 0 ∈ Set.Icc 0 L ∧ x i 1 ∈ Set.Icc 0 (√3 * L)}

noncomputable def partitionFunction (N : ℕ) (L kT : ℝ) : ℝ :=
  ∫ x in box N L, Real.exp (-potential x / kT)

/-- In the limit of large size, the excess free energy per particle is at least `bound`. -/
def Claim (bound : ℝ) : Prop :=
  ∀ᶠ n : ℕ in Filter.atTop,
    partitionFunction (2 * n ^ 2) (n : ℝ) 1 ≤
      (√3 * (n : ℝ) ^ 2) ^ (2 * n ^ 2) * Real.exp (-(2 * n ^ 2 * bound))
```

## Numerical facts

These assertions were checked in ball arithmetic. The proof assumes them, as the proposition `Facts` about exact real numbers, with their definitions in the namespace `Numerics`. A body of `...` stands for an array in the certificate.

```python
bits = 128

# ---------- 1. The window: a hazard rate, and a quadratic majorant of it (units of 1e-12 per pixel).
def nM() -> Nat: ...
def lab(i: Nat, j: Nat) -> Nat: ...
def cu(i: Nat) -> Real: ...
def ca(i: Nat) -> Nat: ...
def cb(i: Nat, j: Nat) -> Nat: ...
def cz() -> Real: ...
def cc() -> Nat: ...

# The label of the pixel (i - 400, j - 400). Label 0 is outside the window.
@table(800, 800)
def LL(i: Nat, j: Nat) -> Nat:
    return lab(i - 400, j - 288) if 400 <= i and i <= 512 and 288 <= j and j <= 512 else 0

@table(nM())
def cf(i: Nat) -> Real:
    return exp(-cu(i))

# A list of d labels is packed alternately into p and q.
def marg(d: Nat, p: Nat, q: Nat, j: Nat) -> Nat:
    return 0 if d == 0 else cb(p % 2048, j) + marg(d - 1, q, p // 2048, j)

def dfs(f: Nat, d: Nat, p: Nat, q: Nat, l: Nat, P: Nat, A: Nat, E: Real) -> Nat:
    return 1 if f == 0 else (0 if E + A <= P else 1) + sum(
        (dfs(f - 1, d + 1, q * 2048 + (l + j), p, l + j, P + marg(d, p, q, l + j), A + ca(l + j), E * cf(l + j))
         if marg(d, p, q, l + j) < ca(l + j) else 0) for j in range(nM() - l))

assert (0 < nM() and nM() <= 2048 and 0 < cz() and cu(0) == 0 and ca(0) == 0
        and all(0 <= cu(i) and cb(0, i) == 0 and all(cb(i, j) == cb(j, i) for j in range(nM())) for i in range(nM()))
        and all(lab(i, j) < nM() and (lab(i, j) == 0 or ((0 < i or 112 < j) and i * i + j * j <= 224 * j)) for i in range(113) for j in range(225))
        and dfs(12, 0, 0, 0, 0, cc(), 0, cz()) == 0)

@table(481, 481)
def TT(i: Nat, j: Nat) -> Real:
    return cu(LL(i + 160, j + 160)) + cu(LL(640 - i, 640 - j)) + sum(cb(LL(p + 400, q + 288), LL(p + i + 160, q + j + 48)) for p in range(113) for q in range(225)) / 1000000000000

val0 = (1 + sum(ca(LL(p + 400, q + 288)) for p in range(113) for q in range(225)) / 1000000000000
        + log(5000 * sqrt(3) * (cz() / 1000000000000)) - 5000 * sqrt(3) * (cc() / 1000000000000))

# ---------- 2. Intervals of s = r^2, and the average of the window's potential over directions.
def nI() -> Nat: ...
def se(i: Nat) -> Real: ...
def nK() -> Nat: ...
def rn(i: Nat) -> Nat: ...
def mn(i: Nat) -> Nat: ...
def cn(k: Nat, a: Nat) -> Nat: ...

@table(nI())
def sm(i: Nat) -> Real:
    return (se(i) + se(i + 1)) / 2

@table(nI())
def sh(i: Nat) -> Real:
    return (se(i + 1) - se(i)) / 2

@table(nI())
def rr(i: Nat) -> Real:
    return 100 * sqrt(sm(i))

@table(nI())
def ep(i: Nat) -> Real:
    return 100 * sqrt((sh(i) / (sqrt(se(i)) + sqrt(sm(i)))) ** 2 + se(i + 1) * (pi / nK()) ** 2)

@table(nK(), 2)
def cs(k: Nat, a: Nat) -> Real:
    return cos(2 * pi / nK() * k) if a == 0 else sin(2 * pi / nK() * k)

def XX(i: Nat, k: Nat, a: Nat) -> Real:
    return rr(i) * cs(k, a) + 240

def P0(i: Nat, k: Nat, a: Nat) -> Nat:
    return (240000000000000 + rn(i) * cn(k, a) - rn(i) * 10000000 - mn(i)) // 1000000000000

def P1(i: Nat, k: Nat, a: Nat) -> Nat:
    return (240000000000000 + rn(i) * cn(k, a) - rn(i) * 10000000 + mn(i)) // 1000000000000

@table(480, 480, 3)
def TD(p: Nat, q: Nat, k: Nat) -> Real:
    return TT(p + 1, q) - TT(p, q) if k == 0 else TT(p, q + 1) - TT(p, q) if k == 1 else TT(p + 1, q + 1) - TT(p + 1, q) - TT(p, q + 1) + TT(p, q)

def gr(i: Nat, k: Nat, a: Nat) -> Real:
    return TD(P0(i, k, 0), P0(i, k, 1), a) + TD(P0(i, k, 0), P0(i, k, 1), 2) * (XX(i, k, 1 - a) - P0(i, k, 1 - a))

def bl(p: Nat, q: Nat, u: Real, w: Real, e: Real, gx: Real, gy: Real) -> Real:
    ax = TD(p, q, 0) + TD(p, q, 2) * w
    return TT(p, q) + TD(p, q, 1) * w + ax * u + e * (abs(ax - gx) + abs(TD(p, q, 1) + TD(p, q, 2) * u - gy) + e * abs(TD(p, q, 2)))

def bq(i: Nat, k: Nat, p: Nat, q: Nat) -> Real:
    return bl(p, q, XX(i, k, 0) - p, XX(i, k, 1) - q, ep(i), gr(i, k, 0), gr(i, k, 1))

def bp(i: Nat, k: Nat, p: Nat) -> Real:
    return bq(i, k, p, P0(i, k, 1)) if P0(i, k, 1) == P1(i, k, 1) else max(bq(i, k, p, P0(i, k, 1)), bq(i, k, p, P1(i, k, 1)))

def bk(i: Nat, k: Nat) -> Real:
    return bp(i, k, P0(i, k, 0)) if P0(i, k, 0) == P1(i, k, 0) else max(bp(i, k, P0(i, k, 0)), bp(i, k, P1(i, k, 0)))

assert (0 < nK() and se(0) == 0 and 6 <= se(nI()) and all(0 <= se(i) and se(i) < se(i + 1) and (5.2 <= se(i) or all(
    P0(i, k, a) <= XX(i, k, a) - ep(i) and XX(i, k, a) + ep(i) < P1(i, k, a) + 1 and P1(i, k, a) <= P0(i, k, a) + 1 and P1(i, k, a) < 480
    for k in range(nK()) for a in range(2))) for i in range(nI())))

@table(nI())
def G1(i: Nat) -> Real:
    return 0 if 5.2 <= se(i) else sum(gr(i, k, 0) * cs(k, 0) + gr(i, k, 1) * cs(k, 1) for k in range(nK())) / (2 * rr(i))

@table(nI())
def G0(i: Nat) -> Real:
    return 0 if 5.2 <= se(i) else (sum(bk(i, k) for k in range(nK())) + abs(G1(i)) * ep(i) ** 2
        + abs(sum(gr(i, k, 1) * cs(k, 0) - gr(i, k, 0) * cs(k, 1) for k in range(nK()))) * ep(i))

# ---------- 3. The chain of potentials. Entries k = 0, 1, 2 are an affine function and its error.
def nT() -> Nat: ...
def nA() -> Nat: ...
def nJ() -> Nat: ...
def nW() -> Nat: ...
def nS() -> Nat: ...
def tau(a: Nat) -> Nat: ...
def sig(j: Nat) -> Nat: ...
def idx(a: Nat, b: Nat) -> Nat: ...
def od(i: Nat) -> Nat: ...
def pd(n: Nat, w: Nat, a: Nat, l: Nat) -> Real: ...
def wp(j: Nat) -> Real: ...
def kn(j: Nat) -> Nat: ...
def sc(n: Nat, j: Nat) -> Real: ...
def sl(n: Nat) -> Real: ...

def sg(j: Nat) -> Real:
    return (real(sig(j)) + 2) / 100

def tt(j: Nat) -> Real:
    return 1 / (4 * sg(j))

@table(nT(), 2, nA())
def pc(n: Nat, w: Nat, a: Nat) -> Real:
    return sum(pd(n, w, a, l) for l in range(3))

@table(nT(), 2, 2, 5, nJ())
def KC(n: Nat, v: Nat, w: Nat, m: Nat, j: Nat) -> Real:
    return sum((pc(n, v, a) * pc(n, w, b) if idx(a, b) == j else 0) for a in range(nA()) for b in range(nA())) * ((-tt(j)) ** m / (4 * pi * sg(j)))

@table(nW())
def WC(j: Nat) -> Real:
    return wp(j) ** 2 / (4 * pi * sg(nJ() + j))

@table(nI(), nJ() + nW())
def EX(i: Nat, j: Nat) -> Real:
    return exp(-tt(j) * sm(i))

@table(nI(), 30, nJ() + nW())
def TY(i: Nat, k: Nat, j: Nat) -> Real:
    return EX(i, j) * ((-tt(j) * sh(i)) ** k / factorial(k)) if k < od(i) + 2 else 0

@table(nI(), nJ() + nW())
def TR(i: Nat, j: Nat) -> Real:
    return exp(-tt(j) * se(i)) * (tt(j) * sh(i)) ** (od(i) + 2)

def KT(n: Nat, i: Nat, v: Nat, w: Nat, m: Nat, k: Nat) -> Real:
    return sum(KC(n, v, w, m, j) * TY(i, k, j) for j in range(nJ()))

def KE(n: Nat, i: Nat, v: Nat, w: Nat, m: Nat, k: Nat) -> Real:
    return KT(n, i, v, w, m, k) if k < 2 else sum(abs(KT(n, i, v, w, m, l + 2)) for l in range(od(i))) + sum(abs(KC(n, v, w, m, j)) * TR(i, j) for j in range(nJ()))

def WT(i: Nat, k: Nat) -> Real:
    return sum(WC(j) * TY(i, k, nJ() + j) for j in range(nW()))

def WE(i: Nat, k: Nat) -> Real:
    return WT(i, k) if k < 2 else sum(abs(WT(i, l + 2)) for l in range(od(i))) + sum(abs(WC(j)) * TR(i, nJ() + j) for j in range(nW()))

# h, P', P'', C', C'', C''', C''''
@table(nI(), nT(), 7, 3)
def KK(i: Nat, n: Nat, f: Nat, k: Nat) -> Real:
    return KE(n, i, 0 if f == 0 else 1, 0 if f < 3 else 1, f if f < 3 else f - 2, k)

@table(nT())
def C0(n: Nat) -> Real:
    return sum(KC(n, 1, 1, 1, j) for j in range(nJ()))

@table(nI(), nT() + 1, 4)
def mom(i: Nat, n: Nat, k: Nat) -> Real:
    return sum((sc(n, j) * (se(kn(j)) - sm(i)) ** k if i < kn(j) else 0) for j in range(nS()))

def slk(s: Real) -> Real:
    return 1 / (1 + s * s)

def tr(k: Nat, a: Real, b: Real, c: Real) -> Real:
    return a if k == 0 else b if k == 1 else c

def ml(k: Nat, a0: Real, a1: Real, a2: Real, b0: Real, b1: Real, b2: Real) -> Real:
    return tr(k, a0 * b0, a0 * b1 + a1 * b0, abs(a1 * b1) + (abs(a0) + abs(a1)) * b2 + a2 * (abs(b0) + abs(b1) + b2))

def ms(i: Nat, k: Nat, a: Real, b: Real, c: Real) -> Real:
    return ml(k, sm(i), sh(i), 0, a, b, c)

def V0(i: Nat, n: Nat, k: Nat) -> Real:
    return tr(k, mom(i, n, 3) + sl(n) * slk(se(i)), -3 * sh(i) * mom(i, n, 2),
              abs(3 * sh(i) ** 2 * mom(i, n, 1)) + abs(sh(i) ** 3 * mom(i, n, 0)) + abs(sl(n)) * (slk(se(i)) - slk(se(i + 1))))

def V1(i: Nat, n: Nat, k: Nat) -> Real:
    return tr(k, -3 * mom(i, n, 2), 6 * sh(i) * mom(i, n, 1), abs(3 * sh(i) ** 2 * mom(i, n, 0)) + abs(sl(n)) * slk(se(i)))

def V2(i: Nat, n: Nat, k: Nat) -> Real:
    return ms(i, k, 6 * mom(i, n, 1), -6 * sh(i) * mom(i, n, 0), 0) + tr(k, 0, 0, abs(sl(n)) * (3 * slk(se(i))))

@table(nI(), nT(), 7, 3)
def SK(i: Nat, n: Nat, f: Nat, k: Nat) -> Real:
    return ms(i, k, KK(i, n, f, 0), KK(i, n, f, 1), KK(i, n, f, 2))

def Q1(i: Nat, n: Nat, k: Nat) -> Real:
    return 8 * KK(i, n, 2, k) + 64 * KK(i, n, 5, k) + 16 * SK(i, n, 6, k)

def Q2(i: Nat, n: Nat, k: Nat) -> Real:
    return KK(i, n, 3, k) + tr(k, -C0(n), 0, 0) + SK(i, n, 4, k)

def Q3(i: Nat, n: Nat, k: Nat) -> Real:
    return Q2(i, n, k) + SK(i, n, 4, k)

def PH(i: Nat, n: Nat, k: Nat) -> Real:
    return (V0(i, n, k) + KK(i, n, 0, k) + 8 * KK(i, n, 1, k) + 32 * KK(i, n, 4, k) + ms(i, k, Q1(i, n, 0), Q1(i, n, 1), Q1(i, n, 2))
            + 8 * ml(k, Q2(i, n, 0), Q2(i, n, 1), Q2(i, n, 2), V1(i, n + 1, 0), V1(i, n + 1, 1), V1(i, n + 1, 2))
            + 8 * ml(k, Q3(i, n, 0), Q3(i, n, 1), Q3(i, n, 2), V2(i, n + 1, 0), V2(i, n + 1, 1), V2(i, n + 1, 2)))

def FI(i: Nat, k: Nat) -> Real:
    return V0(i, nT(), k) + WE(i, k)

def gap(a0: Real, a1: Real, a2: Real, b0: Real, b1: Real, b2: Real) -> Real:
    return b0 - a0 - abs(a1 - b1) - a2 - b2

assert (all(idx(a, b) < nJ() and sig(idx(a, b)) == tau(a) + tau(b) for a in range(nA()) for b in range(nA()))
        and all(kn(j) <= nI() for j in range(nS())) and all(0 <= sl(n) and sl(n) <= 1 for n in range(nT() + 1)))

assert (all(0.000000000000001 + sl(n) + 32 * abs(C0(n)) * sl(n + 1) <= sl(n + 1) and all(
    sum(abs(KC(n, v, w, m, j)) * (factorial(20) / tt(j) ** 20) for j in range(nJ())) <= 0.00000000000000000001 / 2 * se(nI()) ** 16
    for v in range(2) for w in range(2) for m in range(5)) for n in range(nT()))
    and sum(abs(WC(j)) * (factorial(20) / tt(nJ() + j) ** 20) for j in range(nW())) <= 1 / 2 * se(nI()) ** 16)

assert all(0 <= gap(G0(i) / nK(), 10000 * sh(i) * G1(i) / nK(), 0, V0(i, 0, 0), V0(i, 0, 1), V0(i, 0, 2)) for i in range(nI()))

assert all(0 <= gap(PH(i, n, 0), PH(i, n, 1), PH(i, n, 2), V0(i, n + 1, 0), V0(i, n + 1, 1), V0(i, n + 1, 2)) for i in range(nI()) for n in range(nT()))

assert all(0 <= gap(FI(i, 0), FI(i, 1), FI(i, 2), 14 / sqrt(se(i + 1)) ** 3, 0, 0) or 0 <= gap(FI(i, 0), FI(i, 1), FI(i, 2), 14 / sqrt(sm(i)) ** 3, -21 * sh(i) / sqrt(sm(i)) ** 5, 0) for i in range(nI()))

assert 81.13402 < show(val0 + sum((2 / sqrt(3) * sum(pc(n, 0, a) for a in range(nA())) ** 2 - sum(KC(n, 0, 0, 0, j) for j in range(nJ()))) / 2 for n in range(nT()))
    + sum(wp(j) ** 2 * (2 / sqrt(3) - 1 / (4 * pi * sg(nJ() + j))) / 2 for j in range(nW())))

# ---------- 4. The upper bound: a lattice displaced by causally filtered Gaussian noise.
def fl(a: Nat, c: Nat, i: Nat, j: Nat) -> Real: ...
def nU() -> Nat: ...
def nG() -> Nat: ...
def uc(j: Nat) -> Real: ...
def ut(j: Nat) -> Real: ...
def ug(i: Nat) -> Real: ...
def fn(i: Nat) -> Nat: ...

def UF(s: Real) -> Real:
    return sum(uc(j) * exp(-ut(j) * s) for j in range(nU()))

def UD(s: Real) -> Real:
    return sum(uc(j) * exp(-ut(j) * s) * ut(j) for j in range(nU()))

assert (0 < nU() and ut(0) == 0 and all(0 <= uc(j) and 0 <= ut(j) for j in range(nU()))
        and 14000000 <= UF(ug(0)) and 0 < ug(nG()) and 14 / sqrt(ug(nG())) ** 3 <= uc(0)
        and all(0 < ug(i) and 14 / sqrt(ug(i)) ** 3 + (ug(i + 1) / ug(i) - 1) * abs(ug(i) * UD(ug(i)) + 14 / sqrt(ug(i)) ** 3 * (3 * (ug(i + 1) / ug(i) - 1) - 3 / 2)) <= UF(ug(i)) for i in range(nG())))

@table(2, 2, 730, 730)
def FL(a: Nat, c: Nat, i: Nat, j: Nat) -> Real:
    return fl(a, c, i - 400, j - 380) if 400 <= i and i <= 420 and 380 <= j and j <= 420 and (400 < i or 400 < j or (j == 400 and a <= c)) else 0

@table(2, 2, 601, 601)
def CV(a: Nat, b: Nat, i: Nat, j: Nat) -> Real:
    return sum(FL(a, c, p + 400, q + 380) * FL(b, c, p + i + 100, q + j + 80) for c in range(2) for p in range(21) for q in range(41))

def RL(a: Nat, b: Nat, i: Nat, j: Nat) -> Real:
    return 2 * CV(a, b, 300, 300) - CV(a, b, i, j) - CV(b, a, i, j)

def GG(t: Real, x: Real, y: Real, p: Real, q: Real, r: Real) -> Real:
    D = 1 + 2 * t * (p + r + 2 * t * (p * r - q * q))
    return exp(-t * (x * x + y * y + 2 * t * (r * x * x - 2 * q * x * y + p * y * y)) / D) / sqrt(D)

def near(x: Real, y: Real, p: Real, q: Real, r: Real) -> Real:
    return sum(uc(j) * GG(ut(j), x, y, p, q, r) for j in range(nU()))

def far(s: Real) -> Real:
    return (14 * s + 2464) / sqrt(s) ** 5

def EN(i: Nat, j: Nat) -> Real:
    x = real(i) - 2000
    y = real(j) - 2000
    return 0 if i == 2000 and j == 2000 else (
        near(0.9999998 * (x + y / 2), 0.9999998 * (sqrt(3) / 2 * y), RL(0, 0, i - 1700, j - 1700), RL(0, 1, i - 1700, j - 1700), RL(1, 1, i - 1700, j - 1700))
        if 1700 <= i and i <= 2300 and 1700 <= j and j <= 2300 else far(0.9999998 ** 2 * (x * x + x * y + y * y)))

def EF(i: Nat, j: Nat) -> Nat:
    return 0 if 78000 <= i and i <= 82000 and 78000 <= j and j <= 82000 else fn((i * i + i * j + j * j + 19200000000 - 240000 * (i + j)) // 32768 - 1)

assert (0 < FL(0, 0, 400, 400) * FL(1, 1, 400, 400) and CV(0, 0, 300, 300) <= 1 / 8 and CV(1, 1, 300, 300) <= 0.0097
        and CV(0, 0, 300, 300) - 2 / sqrt(3) * CV(0, 1, 300, 300) + CV(1, 1, 300, 300) / 3 <= 0.0129
        and all(far(0.9999998 ** 2 * (32768 * (real(i) + 1))) <= fn(i) / 100000000000000000000 for i in range(590000)))

tot = (sum(EN(i, j) for i in range(4001) for j in range(4001))
       + sum(EF(i, j) for i in range(160001) for j in range(160001)) / 100000000000000000000 + 192 / 80000)
ps = (2 + exp(10.4) + exp(10.4)) / (exp(20) - exp(-20))

assert 2 <= tot + 4 * ps and show(tot / 2 + 2 * ps + log(sqrt(3) / 2) - log(2 * pi * (FL(0, 0, 400, 400) * FL(1, 1, 400, 400))) + 0.0000003) <= 81.93978
```

The certificate's arrays, by value or by size: nM = 1001; lab: 113 × 225; cu: 1001; ca: 1001; cb: 1001 × 1001; cz = 3285896705.582788; cc = 3285897621; nI = 13301; se: 13302; nK = 26000; rn: 4676; mn: 4676; cn: 26000 × 2; kn: 2418; nS = 2418; nT = 32; nA = 30; nJ = 200; nW = 46; tau = [1, 2, 3, 4, 5, 6, 7, 8, 9, 10, 11, 12, 13, 15, 17, 19, 21, 23, 27, 31, 35, 41, 49, 59, 71, 89, 109, 139, 179, 229]; sig: 246; idx: 30 × 30; od: 13301; pd: 32 × 2 × 30 × 3; wp: 46; sc: 33 × 2418; sl: 33; fl: 2 × 2 × 21 × 41; nU = 77; ut: 77; uc: 77; ug: 200001; nG = 200000; fn: 590000.

The calls to `show` printed:

```text
[81.13402851781331243299087 +/- 1.14e-12]
[81.93977546727365353921214 +/- 1.97e-24]
```

## Proof

Comments that start with `-->` or `/->` are Lean's own output: what is new in the first goal and its hypotheses before the next tactic, apart from very long entries. In them, … is a subterm that hasn't changed since that goal or hypothesis was last shown.

```lean
noncomputable section
open MeasureTheory Real Filter Topology Finset
abbrev Pt := Fin 2 → ℝ
abbrev Cfg (N : ℕ) := Fin N → Pt
instance (N : ℕ) : (volume : Measure (Cfg N)).IsAddHaarMeasure := Measure.pi.isAddHaarMeasure _
def nsq (z : Pt) : ℝ := z 0 ^ 2 + z 1 ^ 2
lemma nsq_nn (z : Pt) : 0 ≤ nsq z := by unfold nsq; positivity
@[simp] lemma nsq_zero : nsq 0 = 0 := by simp [nsq]
lemma nsq_comm (x y : Pt) : nsq (x - y) = nsq (y - x) := by simp only [nsq, Pi.sub_apply]; /-> ⊢ (x 0 - y 0) ^ 2 + (x 1 - y 1) ^ 2 = (y 0 - x 0) ^ 2 + (y 1 - x 1) ^ 2 -/ ring
@[fun_prop] lemma nsq_cont : Continuous nsq := by unfold nsq; fun_prop
def dl {α} [DecidableEq α] (a b : α) : ℝ := if a = b then 1 else 0

structure HasI {X} [MeasurableSpace X] (μ : Measure X) (f : X → ℝ) (c : ℝ) : Prop where
  i : Integrable f μ
  e : ∫ x, f x ∂μ = c
namespace HasI
variable {X : Type} [MeasurableSpace X] {μ : Measure X} {f g : X → ℝ} {c d : ℝ}
lemma add (h : HasI μ f c) (k : HasI μ g d) : HasI μ (fun x => f x + g x) (c + d) :=
  ⟨h.i.add k.i, by rw [integral_add h.i k.i, h.e, k.e]⟩
lemma sub (h : HasI μ f c) (k : HasI μ g d) : HasI μ (fun x => f x - g x) (c - d) :=
  ⟨h.i.sub k.i, by rw [integral_sub h.i k.i, h.e, k.e]⟩
lemma mul (h : HasI μ f c) (a : ℝ) : HasI μ (fun x => a * f x) (a * c) :=
  ⟨h.i.const_mul a, by rw [integral_const_mul, h.e]⟩
lemma sum {ι} (s : Finset ι) {f : ι → X → ℝ} {c : ι → ℝ} (h : ∀ i ∈ s, HasI μ (f i) (c i)) :
    HasI μ (fun x => ∑ i ∈ s, f i x) (∑ i ∈ s, c i) :=
  ⟨integrable_finset_sum _ fun i hi => (h i hi).i, by
    --> ⊢ ∫ (x : X), ∑ i ∈ s, f i x ∂μ = ∑ i ∈ s, c i
    rw [integral_finset_sum _ fun i hi => (h i hi).i]; /-> ⊢ ∑ i ∈ s, ∫ (a : X), f i a ∂μ = ∑ i ∈ s, c i -/ exact sum_congr rfl fun i hi => (h i hi).e⟩
lemma cg (h : HasI μ f c) (e : ∀ x, f x = g x) (k : c = d) : HasI μ g d := by
  rwa [← funext e, ← k]
lemma le (h : HasI μ f c) (k : HasI μ g d) (e : ∀ x, f x ≤ g x) : c ≤ d := by
  rw [← h.e, ← k.e]; /-> ⊢ ∫ (x : X), f x ∂μ ≤ ∫ (x : X), g x ∂μ -/ exact integral_mono h.i k.i e
lemma const [IsProbabilityMeasure μ] (c : ℝ) : HasI μ (fun _ => c) c := ⟨by simp, by simp⟩
lemma pi {ι : Type} [Fintype ι] [SigmaFinite μ] {f : ι → X → ℝ} {c : ι → ℝ} (h : ∀ i, HasI μ (f i) (c i)) :
    HasI (Measure.pi fun _ : ι => μ) (fun x => ∏ i, f i (x i)) (∏ i, c i) :=
  ⟨Integrable.fintype_prod fun i => (h i).i, by rw [integral_fintype_prod_eq_prod]; /-> ⊢ ∏ i, ∫ (x : X), f i x ∂μ = ∏ i, c i -/ simp [(h _).e]⟩
lemma ten {f g : ℝ → ℝ} (h : HasI volume f c) (k : HasI volume g d) :
    HasI volume (fun x : Pt => f (x 0) * g (x 1)) (c * d) :=
  (pi (μ := volume) (f := ![f, g]) (c := ![c, d]) (Fin.forall_fin_two.2 ⟨h, k⟩)).cg (by simp) (by simp)
end HasI
lemma hasI_of {X} [MeasurableSpace X] {μ : Measure X} {f : X → ℝ} (h : Integrable f μ) : HasI μ f (∫ x, f x ∂μ) := ⟨h, rfl⟩

def qq (n : ℕ) : ℝ := √√(n + 1)
lemma qq_pos (n) : 0 < qq n := by unfold qq; /-> ⊢ 0 < √√(↑n + 1) -/ positivity
lemma qq_top : Tendsto qq atTop atTop :=
  tendsto_sqrt_atTop.comp (tendsto_sqrt_atTop.comp (tendsto_atTop_add_const_right _ _ tendsto_natCast_atTop_atTop))
def aa (n : ℕ) : ℝ := (qq n)⁻¹ ^ 2
def DD (n : ℕ) : ℝ := qq n ^ 3
lemma aa_pos (n) : 0 < aa n := by have := qq_pos n; unfold aa; /-> this : 0 < qq n  ⊢ 0 < (qq n)⁻¹ ^ 2 -/ positivity
lemma DD_pos (n) : 0 < DD n := pow_pos (qq_pos n) _
def Ls (n : ℕ) (k : Fin 2) : ℝ := ![1, √3] k * n
lemma Ls_nn (n k) : 0 ≤ Ls n k := by fin_cases k <;> simp [Ls]
def w0 (n : ℕ) (k : Fin 2) (t : ℝ) : ℝ := exp (aa n * (t - (Ls n k + DD n))) + exp (aa n * (-DD n - t))
def w1 (n : ℕ) (k : Fin 2) (t : ℝ) : ℝ := aa n * (exp (aa n * (t - (Ls n k + DD n))) - exp (aa n * (-DD n - t)))
lemma w0_pos (n k t) : 0 < w0 n k t := by unfold w0; /-> ⊢ 0 < rexp (aa n * (t - (Ls n k + DD n))) + rexp (aa n * (-DD n - t)) -/ positivity
lemma w0_d (n k t) : HasDerivAt (w0 n k) (w1 n k t) t :=
  ((((hasDerivAt_id' t).sub_const _).const_mul _).exp.fun_add (((hasDerivAt_id' t).const_sub _).const_mul _).exp).congr_deriv (by unfold w1; /-> ⊢ rexp (aa n * (t - (Ls n k + DD n))) * (aa n * 1) + rexp (aa n * (-DD n - t)) * (aa n * -1) = aa n * (rexp (aa n * (t - (Ls n k + DD n))) - rexp (aa n * (-DD n - t))) -/ ring)
lemma w1_d (n k t) : HasDerivAt (w1 n k) (aa n ^ 2 * w0 n k t) t :=
  (((((hasDerivAt_id' t).sub_const _).const_mul _).exp.fun_sub (((hasDerivAt_id' t).const_sub _).const_mul _).exp).const_mul _).congr_deriv (by unfold w0; /-> ⊢ aa n * (rexp (aa n * (t - (Ls n k + DD n))) * (aa n * 1) - rexp (aa n * (-DD n - t)) * (aa n * -1)) = aa n ^ 2 * (rexp (aa n * (t - (Ls n k + DD n))) + rexp (aa n * (-DD n - t))) -/ ring)
lemma w0_ge (n k t) : aa n * (t - (Ls n k + DD n)) + 1 ≤ w0 n k t ∧ aa n * (-DD n - t) + 1 ≤ w0 n k t :=
  ⟨(add_one_le_exp _).trans (le_add_of_nonneg_right (exp_pos _).le), (add_one_le_exp _).trans (le_add_of_nonneg_left (exp_pos _).le)⟩
def W1 (n : ℕ) (z : Pt) : ℝ := ∑ k, w0 n k (z k)
lemma w0_le (n z k) : w0 n k (z k) ≤ W1 n z := single_le_sum (fun k _ => (w0_pos n k (z k)).le) (mem_univ k)
lemma W1_nn (n z) : 0 ≤ W1 n z := (w0_pos ..).le.trans (w0_le n z 0)
@[fun_prop] lemma w0_cont (n k) : Continuous (w0 n k) := by unfold w0; /-> ⊢ Continuous fun t => rexp (aa n * (t - (Ls n k + DD n))) + rexp (aa n * (-DD n - t)) -/ fun_prop
@[fun_prop] lemma W1_cont (n) : Continuous (W1 n) := by unfold W1; /-> ⊢ Continuous fun z => ∑ k, w0 n k (z k) -/ fun_prop
variable {n N : ℕ}
def WW (n : ℕ) (x : Cfg N) : ℝ := ∑ i, W1 n (x i)
lemma WW_nn (n) (x : Cfg N) : 0 ≤ WW n x := sum_nonneg fun _ _ => W1_nn ..
@[fun_prop] lemma WW_cont : Continuous (WW (N := N) n) := by unfold WW; /-> ⊢ Continuous fun x => ∑ i, W1 n (x i) -/ fun_prop
lemma w0_leW (n) (x : Cfg N) (i k) : w0 n k (x i k) ≤ WW n x :=
  (w0_le ..).trans (single_le_sum (fun i _ => W1_nn n (x i)) (mem_univ i))
def UU (v : ℝ → ℝ) (x : Cfg N) : ℝ := (∑ i, ∑ j, (1 - dl i j) * v (nsq (x i - x j))) * (1 / 2)
def HH (v : ℝ → ℝ) (K : ℝ) (n : ℕ) (x : Cfg N) : ℝ := UU v x + K * WW n x
def ZZ (v : ℝ → ℝ) (K : ℝ) (n N : ℕ) : ℝ := ∫ x : Cfg N, exp (-HH v K n x)

def ind (n : ℕ) (k : Fin 2) : ℝ → ℝ := (Set.Icc (-(2 * DD n)) (Ls n k + 2 * DD n)).indicator 1
lemma ind_I (n k) : HasI volume (ind n k) (Ls n k + 4 * DD n) := by
  refine ⟨continuous_const.integrableOn_Icc.integrable_indicator measurableSet_Icc, ?_⟩
  --> ⊢ ∫ (x : ℝ), ind n k x = Ls n k + 4 * DD n
  rw [ind, integral_indicator_one measurableSet_Icc, volume_real_Icc_of_le (by linarith [DD_pos n, Ls_nn n k])]; /-> ⊢ Ls n k + 2 * DD n - -(2 * DD n) = Ls n k + 4 * DD n -/ ring
lemma ind_nn (n k t) : 0 ≤ ind n k t := Set.indicator_nonneg (by simp) _
lemma env (n k) : ∃ f, HasI volume f (Ls n k + 4 * DD n + 2 / aa n) ∧ ∀ t, ind n k t ≤ f t ∧ exp (-w0 n k t) ≤ f t := by
  have ha := aa_pos n
  --> ha : 0 < aa n
  let e := (Set.Ioi (0:ℝ)).indicator fun t => exp (-aa n * t)
  have en (t) : 0 ≤ e t := Set.indicator_nonneg (fun _ _ => (exp_pos _).le) _
  have h : HasI volume e (1 / aa n) := ⟨(exp_neg_integrableOn_Ioi 0 ha).integrable_indicator measurableSet_Ioi, by
    --> ⊢ ∫ (x : ℝ), e x = 1 / aa n
    rw [integral_indicator measurableSet_Ioi, integral_exp_mul_Ioi (by linarith)]; /-> ⊢ -rexp (-aa n * 0) / -aa n = 1 / aa n -/ simp⟩
  have h1 : HasI volume (fun t => e (t - (Ls n k + 2 * DD n))) (1 / aa n) := ⟨h.i.comp_sub_right _, by rw [integral_sub_right_eq_self e, h.e]⟩
  have h2 : HasI volume (fun t => e (-(2 * DD n) - t)) (1 / aa n) := ⟨h.i.comp_sub_left _, by rw [integral_sub_left_eq_self e, h.e]⟩
  refine ⟨_, (((ind_I n k).add h1).add h2).cg (fun _ => rfl) (by ring), fun t => ?_⟩
  --> t : ℝ
  --> ⊢ ind n k t ≤ ind n k t + e (t - (Ls n k + 2 * DD n)) + e (-(2 * DD n) - t) ∧ rexp (-w0 n k t) ≤ ind n k t + e (t - (Ls n k + 2 * DD n)) + e (-(2 * DD n) - t)
  have a1 := en (t - (Ls n k + 2 * DD n)); have a2 := en (-(2 * DD n) - t)
  --> a1 : 0 ≤ e (t - (Ls n k + 2 * DD n));  a2 : 0 ≤ e (-(2 * DD n) - t)
  have a3 := ind_nn n k t; have a4 := mul_pos ha (DD_pos n); have ⟨a5, a6⟩ := w0_ge n k t
  --> a3 : 0 ≤ ind n k t;  a4 : 0 < aa n * DD n;  a5 : aa n * (t - (Ls n k + DD n)) + 1 ≤ w0 n k t
  --> a6 : aa n * (-DD n - t) + 1 ≤ w0 n k t
  refine ⟨by linarith, ?_⟩
  --> ⊢ rexp (-w0 n k t) ≤ ind n k t + e (t - (Ls n k + 2 * DD n)) + e (-(2 * DD n) - t)
  have key (s) (hs : 0 < s) (h : aa n * s ≤ w0 n k t) : exp (-w0 n k t) ≤ e s := by simpa [e, hs] using h
  rcases lt_or_ge t (-(2 * DD n)) with b | b
  --> b : t < -(2 * DD n)
  · linarith [key (-(2 * DD n) - t) (by linarith) (by linarith)]
  --> b : -(2 * DD n) ≤ t
  rcases lt_or_ge (Ls n k + 2 * DD n) t with c | c
  --> c : Ls n k + 2 * DD n < t
  · linarith [key (t - (Ls n k + 2 * DD n)) (by linarith) (by linarith)]
  --> c : t ≤ Ls n k + 2 * DD n
  have : ind n k t = 1 := by simp [ind, b, c]
  linarith [exp_le_one_iff.2 (neg_nonpos.2 (w0_pos n k t).le)]
lemma W1_int (n) : Integrable fun z => exp (-W1 n z) := by
  simp only [W1, ← sum_neg_distrib, exp_sum]
  --> ⊢ Integrable (fun z => ∏ x, rexp (-w0 n x (z x))) volume
  refine Integrable.fintype_prod (f := fun k t => exp (-w0 n k t)) fun k => ?_
  --> k : Fin 2  ⊢ Integrable (fun t => rexp (-w0 n k t)) volume
  obtain ⟨f, h, k⟩ := env n k
  --> f : ℝ → ℝ;  h : HasI volume f (Ls n k✝ + 4 * DD n + 2 / aa n)
  --> k : ∀ (t : ℝ), ind n k✝ t ≤ f t ∧ rexp (-w0 n k✝ t) ≤ f t
  --> ⊢ Integrable (fun t => rexp (-w0 n k✝ t)) volume
  exact h.i.mono' (by fun_prop) (.of_forall fun t => by simpa using (k t).2)
lemma WW_int : Integrable fun x : Cfg N => exp (-WW n x) := by
  simp only [WW, ← sum_neg_distrib, exp_sum]
  --> ⊢ Integrable (fun x => ∏ x_1, rexp (-W1 n (x x_1))) volume
  exact Integrable.fintype_prod fun _ => W1_int n

def Bd (f : ℝ → ℝ) : Prop := Continuous f ∧ ∃ C, ∀ s, 0 ≤ s → |f s| ≤ C
structure Tame (n : ℕ) (G : Cfg N → ℝ) : Prop where
  c : Continuous G
  b : ∃ (C : ℝ) (k : ℕ), ∀ x, |G x| ≤ C * (1 + WW n x) ^ k
namespace Tame
variable {F G : Cfg N → ℝ}
lemma const (c : ℝ) : Tame n fun _ : Cfg N => c := ⟨by fun_prop, |c|, 0, by simp⟩
lemma add (h : Tame n F) (k : Tame n G) : Tame n fun x => F x + G x := by
  obtain ⟨a, C, p, h⟩ := h; obtain ⟨b, D, q, k⟩ := k
  --> a : Continuous F;  C : ℝ;  p : ℕ;  h : ∀ (x : Cfg N), |F x| ≤ C * (1 + WW n x) ^ p;  b : Continuous G
  --> D : ℝ;  q : ℕ;  k : ∀ (x : Cfg N), |G x| ≤ D * (1 + WW n x) ^ q
  refine ⟨a.add b, |C| + |D|, p + q, fun x => ?_⟩
  --> x : Cfg N  ⊢ |F x + G x| ≤ (|C| + |D|) * (1 + WW n x) ^ (p + q)
  have := WW_nn n x
  --> this : 0 ≤ WW n x
  rw [add_mul]
  --> ⊢ |F x + G x| ≤ |C| * (1 + WW n x) ^ (p + q) + |D| * (1 + WW n x) ^ (p + q)
  refine (abs_add_le _ _).trans (add_le_add ((h x).trans ?_) ((k x).trans ?_)) <;> gcongr <;> first | exact le_abs_self _ | omega | linarith
lemma mul (h : Tame n F) (k : Tame n G) : Tame n fun x => F x * G x := by
  obtain ⟨a, C, p, h⟩ := h; obtain ⟨b, D, q, k⟩ := k
  --> a : Continuous F;  C : ℝ;  p : ℕ;  h : ∀ (x : Cfg N), |F x| ≤ C * (1 + WW n x) ^ p;  b : Continuous G
  --> D : ℝ;  q : ℕ;  k : ∀ (x : Cfg N), |G x| ≤ D * (1 + WW n x) ^ q
  refine ⟨a.mul b, C * D, p + q, fun x => ?_⟩
  --> x : Cfg N  ⊢ |F x * G x| ≤ C * D * (1 + WW n x) ^ (p + q)
  rw [abs_mul]
  --> ⊢ |F x| * |G x| ≤ C * D * (1 + WW n x) ^ (p + q)
  exact (mul_le_mul (h x) (k x) (abs_nonneg _) ((abs_nonneg _).trans (h x))).trans_eq (by ring)
lemma sub (h : Tame n F) (k : Tame n G) : Tame n fun x => F x - G x := by
  simpa [sub_eq_add_neg] using h.add ((const (-1)).mul k)
lemma sum {ι} (s : Finset ι) {F : ι → Cfg N → ℝ} (h : ∀ i, Tame n fun x => F i x) : Tame n fun x => ∑ i ∈ s, F i x := by
  classical
  induction s using Finset.induction with
  --> ⊢ Tame n fun x => ∑ i ∈ ∅, F i x
  | empty => exact const 0
  --> a : ι;  ha : a ∉ s;  ih : Tame n fun x => ∑ i ∈ s, F i x  ⊢ Tame n fun x => ∑ i ∈ insert a s, F i x
  | insert a s ha ih => simpa [ha] using (h a).add ih
lemma bd {f} (h : Bd f) (i j) : Tame n fun x : Cfg N => f (nsq (x i - x j)) := by
  obtain ⟨a, C, h⟩ := h
  --> a : Continuous f;  C : ℝ;  h : ∀ (s : ℝ), 0 ≤ s → |f s| ≤ C
  exact ⟨by fun_prop, C, 0, fun x => by simpa using h _ (nsq_nn _)⟩
lemma tw0 (i k) : Tame n fun x : Cfg N => w0 n k (x i k) :=
  ⟨by fun_prop, 1, 1, fun x => by rw [abs_of_pos (w0_pos ..)]; /-> ⊢ w0 n k (x i k) ≤ 1 * (1 + WW n x) ^ 1 -/ linarith [w0_leW n x i k]⟩
lemma tw1 (i k) : Tame n fun x : Cfg N => w1 n k (x i k) := by
  refine (const _).mul ⟨by fun_prop, 1, 1, fun x => (abs_sub _ _).trans ?_⟩
  --> x : Cfg N
  --> ⊢ |rexp (aa n * (x i k - (Ls n k + DD n)))| + |rexp (aa n * (-DD n - x i k))| ≤ 1 * (1 + WW n x) ^ 1
  have := w0_leW n x i k
  --> this : w0 n k (x i k) ≤ WW n x
  unfold w0 at this; simp only [abs_exp]; /-> this : rexp (aa n * (x i k - (Ls n k + DD n))) + rexp (aa n * (-DD n - x i k)) ≤ WW n x  ⊢ rexp (aa n * (x i k - (Ls n k + DD n))) + rexp (aa n * (-DD n - x i k)) ≤ 1 * (1 + WW n x) ^ 1 -/ linarith
lemma co (i k) : Tame n fun x : Cfg N => x i k := by
  have ha := aa_pos n
  --> ha : 0 < aa n
  refine ⟨by fun_prop, (aa n)⁻¹ * (1 + aa n * (Ls n k + DD n)), 1, fun x => ?_⟩
  --> x : Cfg N  ⊢ |x i k| ≤ (aa n)⁻¹ * (1 + aa n * (Ls n k + DD n)) * (1 + WW n x) ^ 1
  have := w0_leW n x i k; have ⟨a, b⟩ := w0_ge n k (x i k)
  --> this : w0 n k (x i k) ≤ WW n x;  a : aa n * (x i k - (Ls n k + DD n)) + 1 ≤ w0 n k (x i k)
  --> b : aa n * (-DD n - x i k) + 1 ≤ w0 n k (x i k)
  have c := mul_nonneg ha.le (Ls_nn n k); have d := mul_pos ha (DD_pos n); have e := WW_nn n x
  --> c : 0 ≤ aa n * Ls n k;  d : 0 < aa n * DD n;  e : 0 ≤ WW n x
  rw [mul_assoc, le_inv_mul_iff₀ ha]
  --> ⊢ aa n * |x i k| ≤ (1 + aa n * (Ls n k + DD n)) * (1 + WW n x) ^ 1
  rcases abs_choice (x i k) with h | h <;> rw [h] <;> linarith [mul_nonneg c e, mul_nonneg d.le e]
lemma int (h : Tame n G) {v K} (hv : Bd v) (hK : 2 ≤ K) : Integrable fun x => G x * exp (-HH v K n x) := by
  obtain ⟨a, C, p, h⟩ := h; obtain ⟨b, D, k⟩ := hv
  --> a : Continuous G;  C : ℝ;  p : ℕ;  h : ∀ (x : Cfg N), |G x| ≤ C * (1 + WW n x) ^ p;  b : Continuous v
  --> D : ℝ;  k : ∀ (s : ℝ), 0 ≤ s → |v s| ≤ D
  obtain ⟨E, hE⟩ : ∃ E, ∀ x : Cfg N, E ≤ UU v x := ⟨UU (fun _ => -D) (0 : Cfg N), fun x => by
    --> x : Cfg N  ⊢ UU (fun x => -D) 0 ≤ UU v x
    unfold UU; gcongr
    --> i : Fin N;  a✝¹ : i ∈ univ;  j : Fin N;  a✝ : j ∈ univ  ⊢ 0 ≤ 1 - dl i j
    · unfold dl; /-> ⊢ 0 ≤ 1 - if i = j then 1 else 0 -/ split_ifs <;> simp
    --> i : Fin N;  a✝¹ : i ∈ univ;  j : Fin N;  a✝ : j ∈ univ
    --> ⊢ (fun x => -D) (nsq (0 i - 0 j)) ≤ v (nsq (x i - x j))
    · exact (abs_le.1 (k _ (nsq_nn _))).1⟩
  refine ((WW_int (n := n)).const_mul (|C| * p.factorial * exp (1 - E))).mono' (by unfold HH UU; exact Continuous.aestronglyMeasurable (by fun_prop)) (.of_forall fun x => ?_)
  --> x : Cfg N  ⊢ ‖G x * rexp (-HH v K n x)‖ ≤ |C| * ↑p.factorial * rexp (1 - E) * rexp (-WW n x)
  have e := WW_nn n x
  --> e : 0 ≤ WW n x
  have := pow_div_factorial_le_exp (1 + WW n x) (by positivity) p
  --> this : (1 + WW n x) ^ p / ↑p.factorial ≤ rexp (1 + WW n x)
  rw [div_le_iff₀' (by positivity)] at this
  --> this : (1 + WW n x) ^ p ≤ ↑p.factorial * rexp (1 + WW n x)
  rw [norm_eq_abs, abs_mul, abs_exp]
  --> ⊢ |G x| * rexp (-HH v K n x) ≤ |C| * ↑p.factorial * rexp (1 - E) * rexp (-WW n x)
  calc _ ≤ (|C| * (p.factorial * exp (1 + WW n x))) * exp (-(E + 2 * WW n x)) := by
        unfold HH; gcongr ?_ * exp (-(?_ + ?_ * _))
        --> ⊢ |G x| ≤ |C| * (↑p.factorial * rexp (1 + WW n x))
        · refine (h x).trans ?_; gcongr; /-> ⊢ C ≤ |C| -/ exact le_abs_self _
        --> ⊢ E ≤ UU v x
        · exact hE x
    _ = _ := by simp only [mul_assoc, ← exp_add]; congr 3; /-> ⊢ 1 + WW n x + -(E + 2 * WW n x) = 1 - E + -WW n x -/ ring
end Tame
macro "tame" : tactic => `(tactic| repeat' with_reducible first | exact Tame.const _ | exact Tame.co _ _ | exact Tame.tw0 _ _ | exact Tame.tw1 _ _ | apply Tame.add | apply Tame.sub | apply Tame.mul | (apply Tame.sum; intro _) | (apply Tame.bd; assumption))

structure Sm (k : ℕ) (f : ℕ → ℝ → ℝ) : Prop where
  b : ∀ m ≤ k, Bd (f m)
  d : ∀ m < k, ∀ s, HasDerivAt (f m) (f (m + 1) s) s
def R1 (f : ℕ → ℝ → ℝ) (a : Fin 2) (z : Pt) := 2 * z a * f 1 (nsq z)
def R2 (f : ℕ → ℝ → ℝ) (a b : Fin 2) (z : Pt) := 2 * dl a b * f 1 (nsq z) + 4 * z a * z b * f 2 (nsq z)
def R3 (f : ℕ → ℝ → ℝ) (a b : Fin 2) (z : Pt) := (8 * dl a b * z a + 4 * z b) * f 2 (nsq z) + 8 * z a * z a * z b * f 3 (nsq z)
def R4 (f : ℕ → ℝ → ℝ) (a b : Fin 2) (z : Pt) := (8 * dl a b + 4) * f 2 (nsq z) + (32 * dl a b * z a * z b + 8 * z a * z a + 8 * z b * z b) * f 3 (nsq z) + 16 * z a * z a * z b * z b * f 4 (nsq z)
def LD (G G' : Cfg N → ℝ) (m : Fin N) (k : Fin 2) : Prop :=
  ∀ x : Cfg N, HasDerivAt (fun t : ℝ => G (x + t • fun i a => dl i m * dl a k)) (G' x) 0
namespace LD
variable {F F' G G' : Cfg N → ℝ} {m : Fin N} {k : Fin 2}
lemma cg (h : LD F F' m k) (e : ∀ x, F' x = G' x) : LD F G' m k := fun x => (h x).congr_deriv (e x)
lemma const (c : ℝ) : LD (fun _ => c) (fun _ => 0) m k := fun _ => hasDerivAt_const _ _
lemma add (h : LD F F' m k) (g : LD G G' m k) : LD (fun x => F x + G x) (fun x => F' x + G' x) m k := fun x => (h x).add (g x)
lemma mul (h : LD F F' m k) (g : LD G G' m k) : LD (fun x => F x * G x) (fun x => F' x * G x + F x * G' x) m k :=
  fun x => ((h x).fun_mul (g x)).congr_deriv (by simp)
lemma sum {ι} [Fintype ι] {F F' : ι → Cfg N → ℝ} (h : ∀ i, LD (F i) (F' i) m k) : LD (fun x => ∑ i, F i x) (fun x => ∑ i, F' i x) m k :=
  fun x => HasDerivAt.fun_sum fun i _ => h i x
lemma comp (h : LD F F' m k) {f f' : ℝ → ℝ} (g : ∀ s, HasDerivAt f (f' s) s) : LD (fun x => f (F x)) (fun x => f' (F x) * F' x) m k :=
  fun x => ((g _).comp 0 (h x)).congr_deriv (by simp)
lemma co (i a) : LD (fun x => x i a) (fun _ => dl i m * dl a k) m k := fun x => (hasDerivAt_mul_const _).const_add (x i a)
lemma df (i j a) : LD (fun x => (x i - x j) a) (fun _ => (dl i m - dl j m) * dl a k) m k :=
  fun x => ((co i a x).fun_sub (co j a x)).congr_deriv (by ring)
lemma rad {f f' : ℝ → ℝ} (g : ∀ s, HasDerivAt f (f' s) s) (i j) :
    LD (fun x => f (nsq (x i - x j))) (fun x => (dl i m - dl j m) * (2 * (x i - x j) k * f' (nsq (x i - x j)))) m k := by
  simp only [nsq, sq]
  --> ⊢ LD (fun x => f ((x i - x j) 0 * (x i - x j) 0 + (x i - x j) 1 * (x i - x j) 1)) (fun x => (dl i m - dl j m) * (2 * (x i - x j) k * f' ((x i - x j) 0 * (x i - x j) 0 + (x i - x j) 1 * (x i - x j) 1))) m k
  refine ((((df i j 0).mul (df i j 0)).add ((df i j 1).mul (df i j 1))).comp g).cg fun x => ?_
  --> x : Cfg N
  --> ⊢ … * ((dl i m - dl j m) * dl 0 k * (x i - x j) 0 + (x i - x j) 0 * ((dl i m - dl j m) * dl 0 k) + ((dl i m - dl j m) * dl 1 k * (x i - x j) 1 + (x i - x j) 1 * ((dl i m - dl j m) * dl 1 k))) = (dl i m - dl j m) * (2 * (x i - x j) k * f' ((x i - x j) 0 * (x i - x j) 0 + (x i - x j) 1 * (x i - x j) 1))
  generalize dl i m - dl j m = c
  --> c : ℝ
  --> ⊢ … * (c * dl 0 k * (x i - x j) 0 + (x i - x j) 0 * (c * dl 0 k) + (c * dl 1 k * (x i - x j) 1 + (x i - x j) 1 * (c * dl 1 k))) = c * …
  fin_cases k <;> simp [dl] <;> ring
variable {f : ℕ → ℝ → ℝ}
lemma r1 (h : ∀ s, HasDerivAt (f 1) (f 2 s) s) (a i j) : LD (fun x => R1 f a (x i - x j)) (fun x => (dl i m - dl j m) * R2 f a k (x i - x j)) m k :=
  (((const 2).mul (df i j a)).mul (rad h i j)).cg fun x => by unfold R2; /-> ⊢ (0 * (x i - x j) a + 2 * ((dl i m - dl j m) * dl a k)) * f 1 (nsq (x i - x j)) + 2 * (x i - x j) a * ((dl i m - dl j m) * (2 * (x i - x j) k * f 2 (nsq (x i - x j)))) = (dl i m - dl j m) * (2 * dl a k * f 1 (nsq (x i - x j)) + 4 * (x i - x j) a * (x i - x j) k * f 2 (nsq (x i - x j))) -/ ring
lemma r2 (h : Sm 4 f) (b i j) : LD (fun x => R2 f k b (x i - x j)) (fun x => (dl i m - dl j m) * R3 f k b (x i - x j)) m k :=
  (((const _).mul (rad (h.d 1 (by simp)) i j)).add ((((const 4).mul (df i j k)).mul (df i j b)).mul (rad (h.d 2 (by simp)) i j))).cg fun x => by
    --> ⊢ 0 * f 1 (nsq (x i - x j)) + 2 * dl k b * ((dl i m - dl j m) * (2 * (x i - x j) k * f (1 + 1) (nsq (x i - x j)))) + (((0 * (x i - x j) k + 4 * ((dl i m - dl j m) * dl k k)) * (x i - x j) b + 4 * (x i - x j) k * ((dl i m - dl j m) * dl b k)) * f 2 (nsq (x i - x j)) + 4 * (x i - x j) k * (x i - x j) b * ((dl i m - dl j m) * (2 * (x i - x j) k * f (2 + 1) (nsq (x i - x j))))) = (dl i m - dl j m) * R3 f k b (x i - x j)
    generalize dl i m - dl j m = c
    --> c : ℝ
    --> ⊢ 0 * f 1 (nsq (x i - x j)) + 2 * dl k b * (c * …) + (((0 * (x i - x j) k + 4 * (c * dl k k)) * (x i - x j) b + 4 * (x i - x j) k * (c * dl b k)) * f 2 (nsq (x i - x j)) + 4 * (x i - x j) k * (x i - x j) b * (c * …)) = c * R3 f k b (x i - x j)
    fin_cases k <;> fin_cases b <;> simp [dl, R3] <;> ring
lemma r3 (h : Sm 4 f) (a i j) : LD (fun x => R3 f a k (x i - x j)) (fun x => (dl i m - dl j m) * R4 f a k (x i - x j)) m k :=
  (((((const _).mul (df i j a)).add ((const _).mul (df i j k))).mul (rad (h.d 2 (by simp)) i j)).add (((((const 8).mul (df i j a)).mul (df i j a)).mul (df i j k)).mul (rad (h.d 3 (by simp)) i j))).cg fun x => by
    generalize dl i m - dl j m = c
    --> c : ℝ  ⊢ (long)
    fin_cases k <;> fin_cases a <;> simp [dl, R4] <;> ring
end LD
def Fo (v : ℕ → ℝ → ℝ) (K : ℝ) (n : ℕ) (x : Cfg N) (i : Fin N) (a : Fin 2) := ∑ j, R1 v a (x i - x j) + K * w1 n a (x i a)
def Hs (v : ℕ → ℝ → ℝ) (K : ℝ) (n : ℕ) (x : Cfg N) (i j : Fin N) (a b : Fin 2) :=
  dl i j * (∑ l, R2 v a b (x i - x l) + dl a b * K * aa n ^ 2 * w0 n a (x i a)) - R2 v a b (x i - x j)
variable {v : ℕ → ℝ → ℝ} {K : ℝ}
lemma sum_dl {ι} [Fintype ι] [DecidableEq ι] (m : ι) (f : ι → ℝ) : ∑ i, dl i m * f i = f m := by simp [dl]
lemma sum_dl' {ι} [Fintype ι] [DecidableEq ι] (m : ι) (f : ι → ℝ) : ∑ i, dl m i * f i = f m := by simp [dl]
lemma HH_d (hv : Sm 2 v) (m : Fin N) (k) : LD (HH (v 0) K n) (fun x => Fo v K n x m k) m k := by
  refine (((LD.sum fun i => LD.sum fun j => (LD.const (1 - dl i j)).mul (LD.rad (hv.d 0 (by simp)) i j)).mul (LD.const (1/2))).add
    ((LD.const K).mul (LD.sum fun i => LD.sum fun a => (LD.co i a).comp (w0_d n a)))).cg fun x => ?_
  --> x : Cfg N
  --> ⊢ (∑ i, ∑ i_1, (0 * v 0 (nsq (x i - x i_1)) + (1 - dl i i_1) * ((dl i m - dl i_1 m) * (2 * (x i - x i_1) k * v (0 + 1) (nsq (x i - x i_1)))))) * (1 / 2) + (∑ i, ∑ i_1, (1 - dl i i_1) * v 0 (nsq (x i - x i_1))) * 0 + (0 * ∑ i, ∑ i_1, w0 n i_1 (x i i_1) + K * ∑ i, ∑ i_1, w1 n i_1 (x i i_1) * (dl i m * dl i_1 k)) = Fo v K n x m k
  have this (i j) : (1 - dl i j) * ((dl i m - dl j m) * (2 * (x i - x j) k * v 1 (nsq (x i - x j)))) = dl i m * R1 v k (x i - x j) + dl j m * R1 v k (x j - x i) := by
    by_cases h : i = j
    --> h : i = j
    · simp [h, R1]
    --> h : ¬i = j
    · simp only [R1, nsq_comm (x j), show dl i j = 0 from if_neg h, Pi.sub_apply]; /-> ⊢ (1 - 0) * ((dl i m - dl j m) * (2 * (x i k - x j k) * v 1 (nsq (x i - x j)))) = dl i m * (2 * (x i k - x j k) * v 1 (nsq (x i - x j))) + dl j m * (2 * (x j k - x i k) * v 1 (nsq (x i - x j))) -/ ring
  simp only [zero_mul, zero_add, this, sum_add_distrib, sum_dl, ← mul_sum]
  --> ⊢ (∑ i, R1 v k (x m - x i) + ∑ i, R1 v k (x m - x i)) * (1 / 2) + … + … = Fo v K n x m k
  simp [dl, Fo]; /-> ⊢ (∑ i, R1 v k (x m - x i) + ∑ i, R1 v k (x m - x i)) * 2⁻¹ = ∑ i, R1 v k (x m - x i) -/ ring
lemma Fo_d (hv : Sm 2 v) (i m : Fin N) (a k) : LD (fun x => Fo v K n x i a) (fun x => Hs v K n x i m a k) m k := by
  refine ((LD.sum fun j => LD.r1 (hv.d 1 (by simp)) a i j).add ((LD.const K).mul ((LD.co i a).comp (w1_d n a)))).cg fun x => ?_
  --> x : Cfg N
  --> ⊢ ∑ i_1, (dl i m - dl i_1 m) * R2 v a k (x i - x i_1) + (0 * w1 n a (x i a) + K * (aa n ^ 2 * w0 n a (x i a) * (dl i m * dl a k))) = Hs v K n x i m a k
  simp only [sub_mul, sum_sub_distrib, sum_dl, ← mul_sum, Hs]; /-> ⊢ dl i m * ∑ i_1, R2 v a k (x i - x i_1) - R2 v a k (x i - x m) + … = dl i m * (∑ i_1, R2 v a k (x i - x i_1) + dl a k * K * aa n ^ 2 * w0 n a (x i a)) - R2 v a k (x i - x m) -/ ring
lemma ibp (hv : Sm 2 v) (hK : 2 ≤ K) {G G'} (m : Fin N) (k) (h : LD G G' m k) (t : Tame n G) (t' : Tame n G') :
    HasI volume (fun x => (G' x - G x * Fo v K n x m k) * exp (-HH (v 0) K n x)) 0 := by
  have b0 := hv.b 0 (by simp); have b1 := hv.b 1 (by simp)
  --> b0 : Bd (v 0);  b1 : Bd (v 1)
  have tf : Tame n fun x => Fo v K n x m k := by simp only [Fo, R1, Pi.sub_apply]; /-> ⊢ Tame n fun x => ∑ j, 2 * (x m k - x j k) * v 1 (nsq (x m - x j)) + K * w1 n k (x m k) -/ tame
  have i1 := t'.int b0 hK; have i2 := (t.mul tf).int b0 hK
  --> i1 : Integrable (fun x => G' x * rexp (-HH (v 0) K n x)) volume
  --> i2 : Integrable (fun x => G x * Fo v K n x m k * rexp (-HH (v 0) K n x)) volume
  have d : LD (fun x => exp (-HH (v 0) K n x)) (fun x => -(Fo v K n x m k * exp (-HH (v 0) K n x))) m k :=
    ((HH_d hv m k).comp fun s => (hasDerivAt_neg' s).exp).cg fun x => by ring
  have := integral_bilinear_hasLineDerivAt_right_eq_neg_left_of_integrable (μ := volume) (B := ContinuousLinearMap.mul ℝ ℝ)
    (f := G) (f' := G') (g := fun x => exp (-HH (v 0) K n x)) (g' := fun x => -(Fo v K n x m k * exp (-HH (v 0) K n x)))
    i1 (i2.neg.congr (.of_forall fun x => by simp [mul_assoc])) (t.int b0 hK) (fun x _ => h x) (fun x _ => d x)
  --> this : ∫ (x : Cfg N), ((ContinuousLinearMap.mul ℝ ℝ) (G x)) (-(Fo v K n x m k * rexp (-HH (v 0) K n x))) = -∫ (x : Cfg N), ((ContinuousLinearMap.mul ℝ ℝ) (G' x)) (rexp (-HH (v 0) K n x))
  simp only [ContinuousLinearMap.mul_apply', mul_neg, integral_neg, ← mul_assoc] at this
  --> this : -∫ (a : Cfg N), G a * Fo v K n a m k * rexp (-HH (v 0) K n a) = -∫ (x : Cfg N), G' x * rexp (-HH (v 0) K n x)
  exact ((hasI_of i1).sub (hasI_of i2)).cg (fun x => by ring) (by linarith)
lemma ZZ_I {v} (hv : Bd v) (hK : 2 ≤ K) (n N) : HasI volume (fun x : Cfg N => exp (-HH v K n x)) (ZZ v K n N) :=
  ⟨by simpa using (Tame.const (n := n) (N := N) 1).int hv hK, rfl⟩

def YY (h P C : ℕ → ℝ → ℝ) (z F F' : Pt) : ℝ := h 0 (nsq z) + 2 * ∑ a, R1 P a z * F a - ∑ a, ∑ b, R2 C a b z * F a * F' b
def Phi (h P C v : ℕ → ℝ → ℝ) (s : ℝ) : ℝ := h 0 s + 8 * P 1 s + 32 * C 2 s + s * (8 * P 2 s + 64 * C 3 s + s * (16 * C 4 s))
  + 8 * (C 1 s - C 1 0 + s * C 2 s) * v 1 s + 8 * (C 1 s - C 1 0 + 2 * (s * C 2 s)) * (s * v 2 s)

lemma mermin {h P C u} {K0 K1 b B : ℝ} (hv : Sm 2 v) (hP : Sm 4 P) (hC : Sm 4 C) (hu : Bd u) (hK : 2 ≤ K) (hK0 : 2 ≤ K0)
    (M : Pt → ℝ) (G G' : Fin 2 → Pt → ℝ)
    (hG : ∀ (i : Fin N) a, LD (fun x => G a (x i)) (fun x => G' a (x i)) i a ∧ Tame n (fun x => G a (x i)) ∧ Tame n (fun x => G' a (x i)))
    (pos : ∀ x F : Cfg N, ∑ i, (M (x i) + ∑ a, G a (x i) * F i a) - B ≤ ∑ i, ∑ j, YY h P C (x i - x j) (F i) (F j))
    (one : ∀ z, b - K1 * W1 n z ≤ M z + ∑ a, G' a z)
    (le : ∀ s, 0 ≤ s → u s + Phi h P C v s ≤ v 0 s) (hKK : K0 + K1 / 2 - K * aa n ^ 2 * C 1 0 ≤ K) :
    ZZ (v 0) K n N ≤ exp (-((N * (b - h 0 0) - B) / 2)) * ZZ u K0 n N := by
  have := hv.b 1 (by simp); have := hv.b 2 (by simp); have := hP.b 1 (by simp); have := hP.b 2 (by simp)
  --> this✝² : Bd (v 1);  this✝¹ : Bd (v 2);  this✝ : Bd (P 1);  this : Bd (P 2)
  have := hC.b 1 (by simp); have := hC.b 2 (by simp); have := hC.b 3 (by simp); have := hC.b 4 (by simp)
  --> this✝² : Bd (C 1);  this✝¹ : Bd (C 2);  this✝ : Bd (C 3);  this : Bd (C 4)
  have T0 (i : Fin N) (a) := ibp hv hK i a (hG i a).1 (hG i a).2.1 (hG i a).2.2
  --> T0 : ∀ (i : Fin N) (a : Fin 2), HasI volume (fun x => (G' a (x i) - G a (x i) * Fo v K n x i a) * rexp (-HH (v 0) K n x)) 0
  have T1 (i j : Fin N) (a) := ibp (n := n) hv hK i a (LD.r1 (hP.d 1 (by simp)) a i j) (by simp only [R1, Pi.sub_apply]; tame) (by simp only [R2, Pi.sub_apply]; /-> i j : Fin N;  a : Fin 2  ⊢ Tame n fun x => (dl i i - dl j i) * (2 * dl a a * P 1 (nsq (x i - x j)) + 4 * (x i a - x j a) * (x i a - x j a) * P 2 (nsq (x i - x j))) -/ tame)
  --> T1 : ∀ (i j : Fin N) (a : Fin 2), HasI volume (fun x => ((dl i i - dl j i) * R2 P a a (x i - x j) - R1 P a (x i - x j) * Fo v K n x i a) * rexp (-HH (v 0) K n x)) 0
  have T2 (i j : Fin N) (a b) := ibp (n := n) hv hK i a ((LD.r2 hC b i j).mul (Fo_d (K := K) (n := n) hv j i b a)) (by simp only [Fo, R1, R2, Pi.sub_apply]; tame) (by simp only [Fo, Hs, R1, R2, R3, Pi.sub_apply]; /-> one : ∀ (z : Pt), b✝ - K1 * W1 n z ≤ M z + ∑ a, G' a z;  i j : Fin N;  a b : Fin 2  ⊢ (long) -/ tame)
  --> T2 : ∀ (i j : Fin N) (a b : Fin 2), HasI volume (fun x => ((dl i i - dl j i) * R3 C a b (x i - x j) * Fo v K n x j b + R2 C a b (x i - x j) * Hs v K n x j i b a - R2 C a b (x i - x j) * Fo v K n x j b * Fo v K n x i a) * rexp (-HH (v 0) K n x)) 0
  have T3 (i j : Fin N) (a b) := ibp (n := n) hv hK j b (LD.r3 hC a i j) (by simp only [R3, Pi.sub_apply]; tame) (by simp only [R4, Pi.sub_apply]; tame)
  --> T3 : ∀ (i j : Fin N) (a b : Fin 2), HasI volume (fun x => ((dl i j - dl j j) * R4 C a b (x i - x j) - R3 C a b (x i - x j) * Fo v K n x j b) * rexp (-HH (v 0) K n x)) 0
  let lap (z : Pt) := R2 v 0 0 z + R2 v 1 1 z
  let E (x : Cfg N) (i j) := (1 - dl i j) * Phi h P C v (nsq (x i - x j)) + 2 * C 1 0 * lap (x i - x j) + dl i j * (h 0 0 - 2 * C 1 0 * (∑ l, lap (x i - x l) + K * aa n ^ 2 * W1 n (x i)))
  have S1 (i j) : HasI volume (fun x => exp (-HH (v 0) K n x) * (E x i j - YY h P C (x i - x j) (Fo v K n x i) (Fo v K n x j))) 0 := by
    refine (HasI.sum univ fun a _ => ((T1 i j a).mul 2).sub (HasI.sum univ fun b _ => (T2 i j a b).add (T3 i j a b))).cg (fun x => ?_) (by simp)
    --> x : Cfg N  ⊢ (long)
    simp only [Fin.sum_univ_two, E, YY, Hs, lap, sum_add_distrib, W1]
    by_cases e : i = j
    --> e : i = j  ⊢ (long)
    · subst e
      have r (f a b) : R2 f a b 0 = 2 * dl a b * f 1 0 := by simp [R2]
      simp [r, R1, R3, dl]; ring
    --> e : ¬i = j  ⊢ (long)
    · simp only [R1, R2, R3, R4, Phi, nsq_comm (x j) (x i)]
      simp [dl, e, Ne.symm e, nsq]; ring
  have S0 (i) : HasI volume (fun x : Cfg N => exp (-HH (v 0) K n x) * (∑ a, G a (x i) * Fo v K n x i a - ∑ a, G' a (x i))) 0 :=
    (((T0 i 0).add (T0 i 1)).mul (-1)).cg (fun x => by simp only [Fin.sum_univ_two]; ring) (by simp)
  have S := (ZZ_I (hv.b 0 (by simp)) hK n N).add ((HasI.sum univ fun i _ => (S0 i).add (HasI.sum univ fun j _ => S1 i j)).mul (1/2))
  --> S : HasI volume (fun x => rexp (-HH (v 0) K n x) + 1 / 2 * ∑ i, (rexp (-HH (v 0) K n x) * (∑ a, G a (x i) * Fo v K n x i a - ∑ a, G' a (x i)) + ∑ i_1, rexp (-HH (v 0) K n x) * (E x i i_1 - YY h P C (x i - x i_1) (Fo v K n x i) (Fo v K n x i_1)))) (ZZ (v 0) K n N + 1 / 2 * ∑ i, (0 + ∑ i, 0))
  refine le_trans (by simp) (S.le ((ZZ_I hu hK0 n N).mul _) fun x => ?_)
  --> x : Cfg N
  --> ⊢ rexp (-HH (v 0) K n x) + 1 / 2 * ∑ i, (rexp (-HH (v 0) K n x) * (∑ a, G a (x i) * Fo v K n x i a - ∑ a, G' a (x i)) + ∑ i_1, rexp (-HH (v 0) K n x) * (E x i i_1 - YY h P C (x i - x i_1) (Fo v K n x i) (Fo v K n x i_1))) ≤ … * rexp (-HH u K0 n x)
  have p1 := pos x (Fo v K n x)
  --> p1 : ∑ i, (M (x i) + ∑ a, G a (x i) * Fo v K n x i a) - B ≤ ∑ i, ∑ j, YY h P C (x i - x j) (Fo v K n x i) (Fo v K n x j)
  have p2 := sum_le_sum (s := univ) fun i _ => one (x i)
  --> p2 : ∑ i, (b - K1 * W1 n (x i)) ≤ ∑ i, (M (x i) + ∑ a, G' a (x i))
  have p3 : UU u x + UU (Phi h P C v) x ≤ UU (v 0) x := by
    simp only [UU, ← add_mul, ← sum_add_distrib, ← mul_add]; gcongr
    --> p1 : ∑ i, (M (x✝¹ i) + ∑ a, G a (x✝¹ i) * Fo v K n x✝¹ i a) - B ≤ ∑ i, ∑ j, YY h P C (x✝¹ i - x✝¹ j) (Fo v K n x✝¹ i) (Fo v K n x✝¹ j)
    --> p2 : ∑ i, (b - K1 * W1 n (x✝¹ i)) ≤ ∑ i, (M (x✝¹ i) + ∑ a, G' a (x✝¹ i));  x✝ : Fin N
    --> a✝¹ : x✝ ∈ univ;  x : Fin N;  a✝ : x ∈ univ  ⊢ 0 ≤ 1 - dl x✝ x
    · unfold dl; /-> ⊢ 0 ≤ 1 - if x✝ = x then 1 else 0 -/ split_ifs <;> simp
    --> p1 : ∑ i, (M (x✝¹ i) + ∑ a, G a (x✝¹ i) * Fo v K n x✝¹ i a) - B ≤ ∑ i, ∑ j, YY h P C (x✝¹ i - x✝¹ j) (Fo v K n x✝¹ i) (Fo v K n x✝¹ j)
    --> p2 : ∑ i, (b - K1 * W1 n (x✝¹ i)) ≤ ∑ i, (M (x✝¹ i) + ∑ a, G' a (x✝¹ i));  x✝ : Fin N
    --> a✝¹ : x✝ ∈ univ;  x : Fin N;  a✝ : x ∈ univ
    --> ⊢ u (nsq (x✝¹ x✝ - x✝¹ x)) + Phi h P C v (nsq (x✝¹ x✝ - x✝¹ x)) ≤ v 0 (nsq (x✝¹ x✝ - x✝¹ x))
    · exact le _ (nsq_nn _)
  have p4 := mul_le_mul_of_nonneg_right hKK (WW_nn n x)
  --> p4 : (K0 + K1 / 2 - K * aa n ^ 2 * C 1 0) * WW n x ≤ K * WW n x
  have key (a b c d e : ℝ) (h : (b + c) / 2 ≤ d + e - a) : exp a + 1 / 2 * (exp a * b + exp a * c) ≤ exp d * exp e := by
    rw [← exp_add, show d + e = a + (d + e - a) by ring, exp_add a]
    --> ⊢ rexp a + 1 / 2 * (rexp a * b + rexp a * c) ≤ rexp a * rexp (d + e - a)
    nlinarith [add_one_le_exp (d + e - a), exp_pos a]
  simp only [sum_add_distrib, ← mul_sum]
  --> ⊢ rexp (-HH (v 0) K n x) + 1 / 2 * (rexp (-HH (v 0) K n x) * ∑ i, … + rexp (-HH (v 0) K n x) * ∑ i, ∑ i_1, …) ≤ …
  apply key
  --> ⊢ (… + …) / 2 ≤ -((↑N * (b - h 0 0) - B) / 2) + -HH u K0 n x - -HH (v 0) K n x
  simp only [E, HH, UU, WW, sum_add_distrib, sum_sub_distrib, sum_dl', ← mul_sum, sum_const, card_univ, Fintype.card_fin, nsmul_eq_mul] at p1 p2 p3 p4 ⊢
  --> p3 : (∑ i, ∑ j, (1 - dl i j) * u (nsq (x i - x j))) * (1 / 2) + (∑ i, ∑ j, (1 - dl i j) * Phi h P C v (nsq (x i - x j))) * (1 / 2) ≤ (∑ i, ∑ j, (1 - dl i j) * v 0 (nsq (x i - x j))) * (1 / 2)
  --> p4 : (K0 + K1 / 2 - K * aa n ^ 2 * C 1 0) * ∑ i, W1 n (x i) ≤ K * ∑ i, W1 n (x i)
  --> p1 : ∑ x_1, M (x x_1) + ∑ x_1, ∑ a, G a (x x_1) * Fo v K n x x_1 a - B ≤ …
  --> p2 : ↑N * b - K1 * ∑ i, W1 n (x i) ≤ ∑ x_1, M (x x_1) + ∑ x_1, ∑ a, G' a (x x_1)  ⊢ (long)
  linarith
end
noncomputable section
open MeasureTheory Real Filter Topology Finset ProbabilityTheory
def g0 (a t : ℝ) : ℝ := (√(4 * π * a))⁻¹ * exp (-(1 / (4 * a)) * t ^ 2)
def g1 (a t : ℝ) : ℝ := -(1 / (2 * a)) * (t * g0 a t)
lemma g0_nn (a t) : 0 ≤ g0 a t := by unfold g0; positivity
@[fun_prop] lemma g0_c (a) : Continuous (g0 a) := by unfold g0; /-> ⊢ Continuous fun t => (√(4 * π * a))⁻¹ * rexp (-(1 / (4 * a)) * t ^ 2) -/ fun_prop
@[fun_prop] lemma g1_c (a) : Continuous (g1 a) := by unfold g1; fun_prop
lemma g0_d (a t) : HasDerivAt (g0 a) (g1 a t) t :=
  (((hasDerivAt_pow 2 t).const_mul _).exp.const_mul _).congr_deriv (by simp only [g1, g0]; push_cast; /-> ⊢ (√(4 * π * a))⁻¹ * (rexp (-(1 / (4 * a)) * t ^ 2) * (-(1 / (4 * a)) * (2 * t ^ 1))) = -(1 / (2 * a)) * (t * ((√(4 * π * a))⁻¹ * rexp (-(1 / (4 * a)) * t ^ 2))) -/ ring)
section
variable {a b : ℝ}
lemma g0_ik (ha : 0 < a) (k : ℕ) : Integrable fun t => t ^ k * g0 a t :=
  ((integrable_rpow_mul_exp_neg_mul_sq (b := 1 / (4 * a)) (by positivity) (s := k) (by linarith [k.cast_nonneg (α := ℝ)])).const_mul (√(4 * π * a))⁻¹).congr
    (.of_forall fun t => by simp only [g0, rpow_natCast]; /-> ⊢ (√(4 * π * a))⁻¹ * (t ^ k * rexp (-(1 / (4 * a)) * t ^ 2)) = t ^ k * ((√(4 * π * a))⁻¹ * rexp (-(1 / (4 * a)) * t ^ 2)) -/ ring)
lemma g0_I (ha : 0 < a) : HasI volume (g0 a) 1 := by
  refine ⟨by simpa using g0_ik ha 0, ?_⟩
  --> ⊢ ∫ (x : ℝ), g0 a x = 1
  unfold g0
  --> ⊢ ∫ (x : ℝ), (√(4 * π * a))⁻¹ * rexp (-(1 / (4 * a)) * x ^ 2) = 1
  rw [integral_const_mul, integral_gaussian, show π / (1 / (4 * a)) = 4 * π * a by field_simp]; /-> ⊢ (√(4 * π * a))⁻¹ * √(4 * π * a) = 1 -/ field_simp
lemma g1_i (ha : 0 < a) : Integrable (g1 a) := Integrable.const_mul (by simpa using g0_ik ha 1) _
lemma g0_mom (ha : 0 < a) (p q r m : ℝ) : HasI volume (fun t => (p + q * (t - m) + r * (t - m) ^ 2) * g0 a (t - m)) (p + 2 * a * r) := by
  have h1 : HasI volume (g1 a) 0 := ⟨g1_i ha, integral_eq_zero_of_hasDerivAt_of_integrable (g0_d a) (g1_i ha) (g0_I ha).i⟩
  have i2 := (g0_I ha).i.sub ((g0_ik ha 2).const_mul (1 / (2 * a)))
  --> i2 : Integrable (g0 a - fun x => 1 / (2 * a) * (x ^ 2 * g0 a x)) ℙ
  have h2 : HasI volume _ 0 := ⟨i2, integral_eq_zero_of_hasDerivAt_of_integrable (f := fun t => t * g0 a t)
    (fun t => ((hasDerivAt_id' t).fun_mul (g0_d a t)).congr_deriv (by simp [g1]; ring)) i2 (by simpa using g0_ik ha 1)⟩
  --> h2 : HasI ℙ (g0 a - fun x => 1 / (2 * a) * (x ^ 2 * g0 a x)) 0
  have : HasI volume (fun t => (p + q * t + r * t ^ 2) * g0 a t) (p + 2 * a * r) :=
    ((((g0_I ha).mul (p + 2 * a * r)).sub (h1.mul (2 * a * q))).sub (h2.mul (2 * a * r))).cg (fun t => by simp only [g1, Pi.sub_apply]; field_simp; ring) (by ring)
  exact ⟨this.i.comp_sub_right m, (integral_sub_right_eq_self (fun t => (p + q * t + r * t ^ 2) * g0 a t) m).trans this.e⟩
lemma g0_mul (ha : 0 < a) (hb : 0 < b) (x x' y : ℝ) : g0 (a + b) (x - x') * g0 (a * b / (a + b)) (y - (b * x + a * x') / (a + b)) = g0 a (x - y) * g0 b (x' - y) := by
  unfold g0
  --> ⊢ (√(4 * π * (a + b)))⁻¹ * rexp (-(1 / (4 * (a + b))) * (x - x') ^ 2) * ((√(4 * π * (a * b / (a + b))))⁻¹ * rexp (-(1 / (4 * (a * b / (a + b)))) * (y - (b * x + a * x') / (a + b)) ^ 2)) = (√(4 * π * a))⁻¹ * rexp (-(1 / (4 * a)) * (x - y) ^ 2) * ((√(4 * π * b))⁻¹ * rexp (-(1 / (4 * b)) * (x' - y) ^ 2))
  rw [mul_mul_mul_comm, mul_mul_mul_comm _ (exp _), ← exp_add, ← exp_add, ← mul_inv, ← mul_inv, ← sqrt_mul (by positivity), ← sqrt_mul (by positivity)]
  --> ⊢ (√(4 * π * (a + b) * (4 * π * (a * b / (a + b)))))⁻¹ * rexp (-(1 / (4 * (a + b))) * (x - x') ^ 2 + -(1 / (4 * (a * b / (a + b)))) * …) = (√(4 * π * a * (4 * π * b)))⁻¹ * rexp (-(1 / (4 * a)) * (x - y) ^ 2 + -(1 / (4 * b)) * (x' - y) ^ 2)
  congr 2
  --> ⊢ √(4 * π * (a + b) * (4 * π * (a * b / (a + b)))) = √(4 * π * a * (4 * π * b))
  · congr 1; /-> ⊢ 4 * π * (a + b) * (4 * π * (a * b / (a + b))) = 4 * π * a * (4 * π * b) -/ field_simp
  --> ⊢ -(1 / (4 * (a + b))) * (x - x') ^ 2 + … = -(1 / (4 * a)) * (x - y) ^ 2 + -(1 / (4 * b)) * (x' - y) ^ 2
  · field_simp; /-> ⊢ -(a * b * (x - x') ^ 2) + -((a + b) * y - (b * x + a * x')) ^ 2 = (a + b) * (-(b * (x - y) ^ 2) + -(a * (x' - y) ^ 2)) -/ ring
lemma conv1 (ha : 0 < a) (hb : 0 < b) (x x' p q p' q' : ℝ) :
    HasI volume (fun y => (p * g0 a (x - y) + q * g1 a (x - y)) * (p' * g0 b (x' - y) + q' * g1 b (x' - y)))
    ((p * p' - (q * p' - p * q') * (x - x') / (2 * (a + b)) + q * q' * (1 / (2 * (a + b)) - (x - x') ^ 2 / (4 * (a + b) ^ 2))) * g0 (a + b) (x - x')) := by
  let u := p - q * (x - x') / (2 * (a + b)); let w := p' + q' * (x - x') / (2 * (a + b))
  refine ((g0_mom (a := a * b / (a + b)) (by positivity) (u * w) (u * q' / (2 * b) + w * q / (2 * a)) (q * q' / (4 * a * b)) ((b * x + a * x') / (a + b))).mul (g0 (a + b) (x - x'))).cg (fun y => ?_) ?_
  --> y : ℝ
  --> ⊢ g0 (a + b) (x - x') * ((u * w + (u * q' / (2 * b) + w * q / (2 * a)) * (y - (b * x + a * x') / (a + b)) + q * q' / (4 * a * b) * (y - (b * x + a * x') / (a + b)) ^ 2) * g0 (a * b / (a + b)) (y - (b * x + a * x') / (a + b))) = …
  · rw [mul_left_comm, g0_mul ha hb]; simp only [u, w, g1]; field_simp; /-> ⊢ ((a * b * (p * 2 * (a + b) - q * (x - x')) * (2 * (a + b) * p' + (x - x') * q') + (a * (p * 2 * (a + b) - q * (x - x')) * q' + q * b * (2 * (a + b) * p' + (x - x') * q')) * ((a + b) * y - (x * b + x' * a))) * 4 + q * 2 ^ 2 * q' * ((a + b) * y - (x * b + x' * a)) ^ 2) * g0 a (x - y) * g0 b (x' - y) = (a + b) ^ 2 * 4 * g0 a (x - y) * g0 b (x' - y) * (p * 2 * a + -(q * (x - y))) * (2 * b * p' + -(q' * (x' - y))) -/ ring
  --> ⊢ g0 (a + b) (x - x') * (u * w + 2 * (a * b / (a + b)) * (q * q' / (4 * a * b))) = … * g0 (a + b) (x - x')
  · simp only [u, w]; field_simp; /-> ⊢ g0 (a + b) (x - x') * (((a + b) * p * 2 - (x - x') * q) * ((a + b) * 2 * p' + (x - x') * q') * 4 + (a + b) * q * 2 ^ 3 * q') = g0 (a + b) (x - x') * 2 * ((a + b) * 4 * ((a + b) * p * 2 * p' - (x - x') * (q * p' - p * q')) + q * q' * ((a + b) * 4 - (x - x') ^ 2 * 2)) -/ ring
def G2 (a : ℝ) (m : ℕ) (s : ℝ) : ℝ := (-(1 / (4 * a))) ^ m / (4 * π * a) * exp (-(1 / (4 * a)) * s)
lemma G2_eq (ha : 0 < a) (m z) : G2 a m (nsq z) = (-(1 / (4 * a))) ^ m * (g0 a (z 0) * g0 a (z 1)) := by
  rw [g0, g0, mul_mul_mul_comm, ← exp_add, ← mul_inv, mul_self_sqrt (by positivity), ← mul_add, G2, nsq]; /-> ⊢ (-(1 / (4 * a))) ^ m / (4 * π * a) * rexp (-(1 / (4 * a)) * (z 0 ^ 2 + z 1 ^ 2)) = (-(1 / (4 * a))) ^ m * ((4 * π * a)⁻¹ * rexp (-(1 / (4 * a)) * (z 0 ^ 2 + z 1 ^ 2))) -/ ring
def fld (a p q : ℝ) (x F y : Pt) : ℝ := (p * g0 a (x 0 - y 0) + q * F 0 * g1 a (x 0 - y 0)) * g0 a (x 1 - y 1) + g0 a (x 0 - y 0) * (q * F 1 * g1 a (x 1 - y 1))
def Y1 (a p q p' q' : ℝ) := YY (fun m s => p * p' * G2 a m s) (fun m s => q * p' * G2 a m s) (fun m s => q * q' * G2 a m s)
lemma conv2 (ha : 0 < a) (hb : 0 < b) (p q p' q' x F x' F') : HasI volume (fun y => fld a p q x F y * fld b p' q' x' F' y)
    (1 / 2 * (Y1 (a + b) p q p' q' (x - x') F F' + Y1 (b + a) p' q' p q (x' - x) F' F)) := by
  have c := conv1 ha hb (x 0) (x' 0); have d := conv1 ha hb (x 1) (x' 1)
  --> c : ∀ (p q p' q' : ℝ), HasI ℙ (fun y => (p * g0 a (x 0 - y) + q * g1 a (x 0 - y)) * (p' * g0 b (x' 0 - y) + q' * g1 b (x' 0 - y))) ((p * p' - (q * p' - p * q') * (x 0 - x' 0) / (2 * (a + b)) + q * q' * (1 / (2 * (a + b)) - (x 0 - x' 0) ^ 2 / (4 * (a + b) ^ 2))) * g0 (a + b) (x 0 - x' 0))
  --> d : ∀ (p q p' q' : ℝ), HasI ℙ (fun y => (p * g0 a (x 1 - y) + q * g1 a (x 1 - y)) * (p' * g0 b (x' 1 - y) + q' * g1 b (x' 1 - y))) ((p * p' - (q * p' - p * q') * (x 1 - x' 1) / (2 * (a + b)) + q * q' * (1 / (2 * (a + b)) - (x 1 - x' 1) ^ 2 / (4 * (a + b) ^ 2))) * g0 (a + b) (x 1 - x' 1))
  refine ((((c p (q * F 0) p' (q' * F' 0)).ten (d 1 0 1 0)).add ((c p (q * F 0) 1 0).ten (d 1 0 0 (q' * F' 1)))).add
    (((c 1 0 p' (q' * F' 0)).ten (d 0 (q * F 1) 1 0)).add ((c 1 0 1 0).ten (d 0 (q * F 1) 0 (q' * F' 1))))).cg (fun y => by unfold fld; ring) ?_
  simp only [Y1, YY, R1, R2, add_comm b a, nsq_comm x' x, G2_eq (add_pos ha hb), Fin.sum_univ_two, Pi.sub_apply]
  generalize a + b = c
  --> c : ℝ  ⊢ (long)
  simp [dl]; ring
def E0 (a : ℝ) (n : ℕ) (k : Fin 2) (t : ℝ) := ∫ y in t - (Ls n k + 2 * DD n)..t - -(2 * DD n), g0 a y
def ED (f : ℝ → ℝ) (n : ℕ) (k : Fin 2) (t : ℝ) := f (t - -(2 * DD n)) - f (t - (Ls n k + 2 * DD n))
lemma ind_mul {f : ℝ → ℝ} (hf : Continuous f) (n k t) : HasI volume (fun y => ind n k y * f (t - y)) (∫ y in t - (Ls n k + 2 * DD n)..t - -(2 * DD n), f y) := by
  have : Continuous fun y => f (t - y) := by fun_prop
  refine (hasI_of ((this.integrableOn_Icc (a := -(2 * DD n)) (b := Ls n k + 2 * DD n)).integrable_indicator measurableSet_Icc)).cg (fun y => by simp [ind, Set.indicator]) ?_
  --> ⊢ ∫ (x : ℝ), (Set.Icc (-(2 * DD n)) (Ls n k + 2 * DD n)).indicator (fun y => f (t - y)) x ∂ℙ = ∫ (y : ℝ) in t - (Ls n k + 2 * DD n)..t - -(2 * DD n), f y
  rw [integral_indicator measurableSet_Icc, integral_Icc_eq_integral_Ioc, ← intervalIntegral.integral_of_le (by linarith [DD_pos n, Ls_nn n k]), intervalIntegral.integral_comp_sub_left]
def ind2 (n) (y : Pt) := ind n 0 (y 0) * ind n 1 (y 1)
lemma ind2_01 (n y) : ind2 n y = 0 ∨ ind2 n y = 1 := by unfold ind2 ind Set.indicator; /-> ⊢ ((if y 0 ∈ Set.Icc (-(2 * DD n)) (Ls n 0 + 2 * DD n) then 1 (y 0) else 0) * if y 1 ∈ Set.Icc (-(2 * DD n)) (Ls n 1 + 2 * DD n) then 1 (y 1) else 0) = 0 ∨ ((if y 0 ∈ Set.Icc (-(2 * DD n)) (Ls n 0 + 2 * DD n) then 1 (y 0) else 0) * if y 1 ∈ Set.Icc (-(2 * DD n)) (Ls n 1 + 2 * DD n) then 1 (y 1) else 0) = 1 -/ split_ifs <;> simp
def Vol (n : ℕ) := (Ls n 0 + 4 * DD n) * (Ls n 1 + 4 * DD n)
lemma ind2_I (n) : HasI volume (ind2 n) (Vol n) := (ind_I n 0).ten (ind_I n 1)
lemma ind_fld (n a p q x F) : HasI volume (fun y => ind2 n y * fld a p q x F y)
    (p * (E0 a n 0 (x 0) * E0 a n 1 (x 1)) + ∑ k, q * (ED (g0 a) n k (x k) * E0 a n (1 - k) (x (1 - k))) * F k) := by
  have c (k) : HasI _ _ (E0 a n k (x k)) := ind_mul (g0_c a) n k (x k)
  --> c : ∀ (k : Fin 2), HasI ℙ (fun y => ind n k y * g0 a (x k - y)) (E0 a n k (x k))
  have d (k) : HasI _ _ (ED (g0 a) n k (x k)) := (ind_mul (g1_c a) n k (x k)).cg (fun _ => rfl)
    (intervalIntegral.integral_eq_sub_of_hasDerivAt (fun t _ => g0_d a t) ((g1_c a).intervalIntegrable _ _))
  --> d : ∀ (k : Fin 2), HasI ℙ (fun x_1 => ind n k x_1 * g1 a (x k - x_1)) (ED (g0 a) n k (x k))
  exact (((((c 0).ten (c 1)).mul p).add (((d 0).ten (c 1)).mul (q * F 0))).add (((c 0).ten (d 1)).mul (q * F 1))).cg (fun y => by unfold ind2 fld; ring) (by simp; /-> ⊢ … + q * F 0 * (ED (g0 a) n 0 (x 0) * E0 a n 1 (x 1)) + q * F 1 * (E0 a n 0 (x 0) * ED (g0 a) n 1 (x 1)) = p * (E0 a n 0 (x 0) * E0 a n 1 (x 1)) + (q * (ED (g0 a) n 0 (x 0) * E0 a n 1 (x 1)) * F 0 + q * (ED (g0 a) n 1 (x 1) * E0 a n 0 (x 0)) * F 1) -/ ring)

def FF : Filter (ℕ × Pt) := comap Prod.fst atTop ⊓ 𝓟 {p | W1 p.1 p.2 ≤ 1}
instance : FF.IsCountablyGenerated := by unfold FF; /-> ⊢ (comap Prod.fst atTop ⊓ 𝓟 {p | W1 p.1 p.2 ≤ 1}).IsCountablyGenerated -/ infer_instance
structure Apx (f : ℕ → Pt → ℝ) (c : ℝ) : Prop where
  co : ∀ n, Continuous (f n)
  b : ∃ C, ∀ n z, |f n z| ≤ C
  t : Tendsto (fun p => f p.1 p.2) FF (𝓝 c)
namespace Apx
variable {f g : ℕ → Pt → ℝ} {c d : ℝ}
lemma const (c) : Apx (fun _ _ => c) c := ⟨by fun_prop, ⟨|c|, by simp⟩, tendsto_const_nhds⟩
lemma add (h : Apx f c) (k : Apx g d) : Apx (fun n z => f n z + g n z) (c + d) :=
  let ⟨C, a⟩ := h.b; let ⟨D, b⟩ := k.b
  ⟨fun n => (h.co n).add (k.co n), ⟨C + D, fun n z => (abs_add_le _ _).trans (add_le_add (a n z) (b n z))⟩, h.t.add k.t⟩
lemma mul (h : Apx f c) (k : Apx g d) : Apx (fun n z => f n z * g n z) (c * d) :=
  let ⟨C, a⟩ := h.b; let ⟨D, b⟩ := k.b
  ⟨fun n => (h.co n).mul (k.co n), ⟨C * D, fun n z => norm_mul_le_of_le (a₁ := f n z) (a n z) (b n z)⟩, h.t.mul k.t⟩
lemma sum (J) {f : ℕ → ℕ → Pt → ℝ} {c : ℕ → ℝ} (h : ∀ j, Apx (f j) (c j)) : Apx (fun n z => ∑ j ∈ range J, f j n z) (∑ j ∈ range J, c j) := by
  induction J with
  --> ⊢ Apx (fun n z => ∑ j ∈ range 0, f j n z) (∑ j ∈ range 0, c j)
  | zero => exact const 0
  --> ih : Apx (fun n z => ∑ j ∈ range J, f j n z) (∑ j ∈ range J, c j)
  --> ⊢ Apx (fun n z => ∑ j ∈ range (J + 1), f j n z) (∑ j ∈ range (J + 1), c j)
  | succ J ih => simpa only [sum_range_succ] using ih.add (h J)
lemma tm (h : Apx f c) {N n} (i : Fin N) : Tame n fun x => f n (x i) :=
  let ⟨C, a⟩ := h.b
  ⟨(h.co n).comp (by fun_prop), C, 0, fun x => by simpa using a n _⟩
lemma low (h : Apx f c) : ∃ K, 0 ≤ K ∧ ∀ e > 0, ∀ᶠ n in atTop, ∀ z, c - e - K * W1 n z ≤ f n z := by
  obtain ⟨C, a⟩ := h.b
  --> C : ℝ;  a : ∀ (n : ℕ) (z : Pt), |f n z| ≤ C
  refine ⟨|C + c|, abs_nonneg _, fun e he => ?_⟩
  --> e : ℝ;  he : e > 0  ⊢ ∀ᶠ (n : ℕ) in atTop, ∀ (z : Pt), c - e - |C + c| * W1 n z ≤ f n z
  have := h.t.eventually (lt_mem_nhds (sub_lt_self c he))
  --> this : ∀ᶠ (x : ℕ × Pt) in FF, c - e < f x.1 x.2
  rw [FF, eventually_inf_principal, eventually_comap] at this
  --> this : ∀ᶠ (b : ℕ) in atTop, ∀ (a : ℕ × Pt), a.1 = b → a ∈ {p | W1 p.1 p.2 ≤ 1} → c - e < f a.1 a.2
  filter_upwards [this] with n hn z
  --> n : ℕ;  hn : ∀ (a : ℕ × Pt), a.1 = n → W1 a.1 a.2 ≤ 1 → c - e < f a.1 a.2;  z : Pt
  rcases le_total (W1 n z) 1 with k | k
  --> k : W1 n z ≤ 1
  · linarith [hn (n, z) rfl k, mul_nonneg (abs_nonneg (C + c)) (W1_nn n z)]
  --> k : 1 ≤ W1 n z
  · nlinarith [(abs_le.1 (a n z)).1, abs_nonneg (C + c), le_abs_self (C + c)]
end Apx
lemma FF_t (k) : Tendsto (fun p : ℕ × Pt => p.2 k - -(2 * DD p.1)) FF atTop ∧ Tendsto (fun p : ℕ × Pt => p.2 k - (Ls p.1 k + 2 * DD p.1)) FF atBot := by
  have h : Tendsto (fun p : ℕ × Pt => DD p.1) FF atTop := ((tendsto_pow_atTop (n := 3) (by simp)).comp qq_top).comp (tendsto_inf_left tendsto_comap)
  have e : ∀ᶠ p in FF, W1 p.1 p.2 ≤ 1 := mem_inf_of_right (mem_principal_self _)
  refine ⟨tendsto_atTop_mono' _ (e.mono fun p hp => ?_) h, tendsto_atBot_mono' _ (e.mono fun p hp => ?_) (tendsto_neg_atTop_atBot.comp h)⟩ <;>
  · have ⟨a, b⟩ := w0_ge p.1 k (p.2 k)
    dsimp; nlinarith [w0_le p.1 p.2 k, aa_pos p.1]
lemma ED_apx {f : ℝ → ℝ} (c : Continuous f) (t : Tendsto f (cocompact ℝ) (𝓝 0)) (k) : Apx (fun n z => ED f n k (z k)) 0 := by
  let F := (ZeroAtInftyContinuousMap.mk ⟨f, c⟩ t).toBCF
  refine ⟨by unfold ED; fun_prop, ⟨‖F‖ + ‖F‖, fun n z => (abs_sub _ _).trans (add_le_add (F.norm_coe_le_norm _) (F.norm_coe_le_norm _))⟩, ?_⟩
  --> ⊢ Tendsto (fun p => ED f p.1 k (p.2 k)) FF (𝓝 0)
  have := ((t.mono_left atTop_le_cocompact).comp (FF_t k).1).sub ((t.mono_left atBot_le_cocompact).comp (FF_t k).2)
  --> this : Tendsto (fun x => (f ∘ fun p => p.2 k - -(2 * DD p.1)) x - (f ∘ fun p => p.2 k - (Ls p.1 k + 2 * DD p.1)) x) FF (𝓝 (0 - 0))
  rwa [sub_zero] at this
lemma g0_t (ha : 0 < a) (k : ℕ) : Tendsto (fun t => t ^ k * g0 a t) (cocompact ℝ) (𝓝 0) := by
  have := (tendsto_rpow_abs_mul_exp_neg_mul_sq_cocompact (a := 1 / (4 * a)) (by positivity) k).const_mul (√(4 * π * a))⁻¹
  --> this : Tendsto (fun x => (√(4 * π * a))⁻¹ * (|x| ^ ↑k * rexp (-(1 / (4 * a)) * x ^ 2))) (cocompact ℝ) (𝓝 ((√(4 * π * a))⁻¹ * 0))
  rw [mul_zero] at this
  --> this : Tendsto (fun x => (√(4 * π * a))⁻¹ * (|x| ^ ↑k * rexp (-(1 / (4 * a)) * x ^ 2))) (cocompact ℝ) (𝓝 0)
  refine squeeze_zero_norm (fun t => le_of_eq ?_) this
  --> t : ℝ  ⊢ ‖t ^ k * g0 a t‖ = (√(4 * π * a))⁻¹ * (|t| ^ ↑k * rexp (-(1 / (4 * a)) * t ^ 2))
  rw [norm_eq_abs, abs_mul, abs_of_nonneg (g0_nn a t), g0, rpow_natCast, abs_pow]; /-> ⊢ |t| ^ k * ((√(4 * π * a))⁻¹ * rexp (-(1 / (4 * a)) * t ^ 2)) = (√(4 * π * a))⁻¹ * (|t| ^ k * rexp (-(1 / (4 * a)) * t ^ 2)) -/ ring
lemma E0_apx (ha : 0 < a) (k) : Apx (fun n z => E0 a n k (z k)) 1 := by
  have I := g0_I ha
  --> I : HasI ℙ (g0 a) 1
  refine ⟨fun n => ?_, ⟨1, fun n z => ?_⟩, I.e ▸ intervalIntegral_tendsto_integral I.i (FF_t k).2 (FF_t k).1⟩
  --> n : ℕ  ⊢ Continuous fun z => E0 a n k (z k)
  · have := I.i.continuous_primitive 0
    --> this : Continuous fun b => ∫ (x : ℝ) in 0..b, g0 a x
    have e (t) : E0 a n k t = _ := (intervalIntegral.integral_interval_sub_left (a := 0) I.i.intervalIntegrable I.i.intervalIntegrable).symm
    --> e : ∀ (t : ℝ), E0 a n k t = (∫ (x : ℝ) in 0..t - -(2 * DD n), g0 a x) - ∫ (x : ℝ) in 0..t - (Ls n k + 2 * DD n), g0 a x
    simp only [e]
    --> ⊢ Continuous fun z => (∫ (x : ℝ) in 0..z k - -(2 * DD n), g0 a x) - ∫ (x : ℝ) in 0..z k - (Ls n k + 2 * DD n), g0 a x
    exact (this.comp (by fun_prop)).sub (this.comp (by fun_prop))
  --> n : ℕ;  z : Pt  ⊢ |E0 a n k (z k)| ≤ 1
  · rw [E0, intervalIntegral.integral_of_le (by linarith [DD_pos n, Ls_nn n k]), abs_of_nonneg (integral_nonneg (g0_nn a)), ← I.e]
    --> ⊢ ∫ (x : ℝ) in Set.Ioc (z k - (Ls n k + 2 * DD n)) (z k - -(2 * DD n)), g0 a x ∂ℙ ≤ ∫ (x : ℝ), g0 a x
    exact setIntegral_le_integral I.i (.of_forall (g0_nn a))
end

lemma Sm.zero (k) : Sm k fun _ _ => 0 := ⟨fun _ _ => ⟨by fun_prop, 0, by simp⟩, fun _ _ _ => hasDerivAt_const _ _⟩
lemma Sm.add {k f g} (h : Sm k f) (l : Sm k g) : Sm k fun m s => f m s + g m s :=
  ⟨fun m hm => let ⟨a, C, b⟩ := h.b m hm; let ⟨c, D, d⟩ := l.b m hm
    ⟨a.add c, C + D, fun s hs => (abs_add_le _ _).trans (add_le_add (b s hs) (d s hs))⟩, fun m hm s => (h.d m hm s).add (l.d m hm s)⟩
lemma Sm.mul {k f} (h : Sm k f) (c : ℝ) : Sm k fun m s => c * f m s :=
  ⟨fun m hm => let ⟨a, C, b⟩ := h.b m hm
    ⟨by fun_prop, |c| * C, fun s hs => by rw [abs_mul]; gcongr; exact b s hs⟩, fun m hm s => (h.d m hm s).const_mul c⟩
lemma Sm.sum {k} (J) {f : ℕ → ℕ → ℝ → ℝ} (h : ∀ j, Sm k (f j)) : Sm k fun m s => ∑ j ∈ range J, f j m s := by
  induction J with
  --> ⊢ Sm k fun m s => ∑ j ∈ range 0, f j m s
  | zero => exact .zero k
  --> ih : Sm k fun m s => ∑ j ∈ range J, f j m s  ⊢ Sm k fun m s => ∑ j ∈ range (J + 1), f j m s
  | succ J ih => simpa only [sum_range_succ] using ih.add (h J)
lemma G2_sm {a} (ha : 0 < a) (k) : Sm k (G2 a) := by
  refine ⟨fun m _ => ⟨by unfold G2; fun_prop, |(-(1 / (4 * a))) ^ m / (4 * π * a)|, fun s hs => ?_⟩, fun m _ s =>
    (((hasDerivAt_id' s).const_mul _).exp.const_mul _).congr_deriv (by rw [G2, pow_succ]; /-> m : ℕ;  x✝ : m < k;  s : ℝ  ⊢ (-(1 / (4 * a))) ^ m / (4 * π * a) * (rexp (-(1 / (4 * a)) * s) * (-(1 / (4 * a)) * 1)) = (-(1 / (4 * a))) ^ m * -(1 / (4 * a)) / (4 * π * a) * rexp (-(1 / (4 * a)) * s) -/ ring)⟩
  --> m : ℕ;  x✝ : m ≤ k;  s : ℝ;  hs : 0 ≤ s  ⊢ |G2 a m s| ≤ |(-(1 / (4 * a))) ^ m / (4 * π * a)|
  rw [G2, abs_mul, abs_exp, neg_mul]
  --> ⊢ |(-(1 / (4 * a))) ^ m / (4 * π * a)| * rexp (-(1 / (4 * a) * s)) ≤ |(-(1 / (4 * a))) ^ m / (4 * π * a)|
  exact mul_le_of_le_one_right (abs_nonneg _) (exp_le_one_iff.2 (neg_nonpos.2 (by positivity)))
def Kern (J : ℕ) (τ p q : ℕ → ℝ) (m : ℕ) (s : ℝ) := ∑ a ∈ range J, ∑ b ∈ range J, p a * q b * G2 (τ a + τ b) m s
lemma Kern_sm {τ : ℕ → ℝ} (h : ∀ j, 0 < τ j) (J p q) : Sm 4 (Kern J τ p q) :=
  Sm.sum J fun a => Sm.sum J fun b => (G2_sm (add_pos (h a) (h b)) 4).mul _
lemma sq_I {τ : ℕ → ℝ} (h : ∀ j, 0 < τ j) (J) (p q : ℕ → ℝ) {N} (x F : Cfg N) :
    HasI volume (fun y => (∑ i, ∑ a ∈ range J, fld (τ a) (p a) (q a) (x i) (F i) y) ^ 2)
    (∑ i, ∑ j, YY (Kern J τ p p) (Kern J τ q p) (Kern J τ q q) (x i - x j) (F i) (F j)) := by
  refine (HasI.sum univ fun i _ => HasI.sum univ fun j _ => HasI.sum (range J) fun a _ => HasI.sum (range J) fun b _ =>
    conv2 (h a) (h b) (p a) (q a) (p b) (q b) (x i) (F i) (x j) (F j)).cg (fun y => by simp only [sq, sum_mul_sum]) ?_
  --> ⊢ ∑ i, ∑ i_1, ∑ i_2 ∈ range J, ∑ i_3 ∈ range J, 1 / 2 * (Y1 (τ i_2 + τ i_3) (p i_2) (q i_2) (p i_3) (q i_3) (x i - x i_1) (F i) (F i_1) + Y1 (τ i_3 + τ i_2) (p i_3) (q i_3) (p i_2) (q i_2) (x i_1 - x i) (F i_1) (F i)) = ∑ i, …
  have e (z F F') : ∑ a ∈ range J, ∑ b ∈ range J, Y1 (τ a + τ b) (p a) (q a) (p b) (q b) z F F' = YY (Kern J τ p p) (Kern J τ q p) (Kern J τ q q) z F F' := by
    simp only [Y1, YY, Fin.sum_univ_two, R1, R2, Kern]
    simp only [mul_sum, sum_mul, ← sum_add_distrib, ← sum_sub_distrib]
  have e' (z F F') := sum_comm.trans (e z F F')
  --> e' : ∀ (z F F' : Pt), ∑ x ∈ range J, ∑ y ∈ range J, Y1 (τ y + τ x) (p y) (q y) (p x) (q x) z F F' = YY (Kern J τ p p) (Kern J τ q p) (Kern J τ q q) z F F'
  simp only [← mul_sum, sum_add_distrib, e, e']
  --> ⊢ 1 / 2 * (∑ x_1, ∑ x_2, YY (Kern J τ p p) (Kern J τ q p) (Kern J τ q q) (x x_1 - x x_2) (F x_1) (F x_2) + ∑ x_1, ∑ x_2, YY (Kern J τ p p) (Kern J τ q p) (Kern J τ q q) (x x_2 - x x_1) (F x_2) (F x_1)) = …
  nth_rw 2 [sum_comm]; /-> ⊢ 1 / 2 * (… + ∑ y, ∑ x_1, YY (Kern J τ p p) (Kern J τ q p) (Kern J τ q q) (x y - x x_1) (F y) (F x_1)) = … -/ ring

lemma qq_lim (k : ℕ) (hk : k < 4) : Tendsto (fun n => qq n ^ k / n) atTop (𝓝 0) := by
  have := ((tendsto_pow_div_pow_atTop_zero hk).comp qq_top).mul ((tendsto_one_div_atTop_nhds_zero_nat (𝕜 := ℝ)).const_add 1)
  --> this : Tendsto (fun x => ((fun x => x ^ k / x ^ 4) ∘ qq) x * (1 + 1 / ↑x)) atTop (𝓝 (0 * (1 + 0)))
  rw [zero_mul] at this
  --> this : Tendsto (fun x => ((fun x => x ^ k / x ^ 4) ∘ qq) x * (1 + 1 / ↑x)) atTop (𝓝 0)
  refine this.congr' ((eventually_gt_atTop 0).mono fun n hn => ?_)
  --> n : ℕ;  hn : 0 < n  ⊢ ((fun x => x ^ k / x ^ 4) ∘ qq) n * (1 + 1 / ↑n) = (fun n => qq n ^ k / ↑n) n
  have : qq n ^ 4 = n + 1 := by rw [show 4 = 2 * 2 from rfl, pow_mul, qq, sq_sqrt (by positivity), sq_sqrt (by positivity)]
  simp only [Function.comp, this]; /-> ⊢ qq n ^ k / (↑n + 1) * (1 + 1 / ↑n) = qq n ^ k / ↑n -/ field_simp
lemma vol_lim (c d e : ℝ) : Tendsto (fun n => (Ls n 0 + c * DD n + d / aa n + e) * (Ls n 1 + c * DD n + d / aa n + e) / n ^ 2) atTop (𝓝 √3) := by
  have h := (((qq_lim 3 (by simp)).const_mul c).add ((qq_lim 2 (by simp)).const_mul d)).add ((qq_lim 0 (by simp)).const_mul e)
  --> h : Tendsto (fun x => c * (qq x ^ 3 / ↑x) + d * (qq x ^ 2 / ↑x) + e * (qq x ^ 0 / ↑x)) atTop (𝓝 (c * 0 + d * 0 + e * 0))
  have := (h.const_add 1).mul (h.const_add √3)
  --> this : Tendsto (fun x => (1 + (c * (qq x ^ 3 / ↑x) + d * (qq x ^ 2 / ↑x) + e * (qq x ^ 0 / ↑x))) * (√3 + (c * (qq x ^ 3 / ↑x) + d * (qq x ^ 2 / ↑x) + e * (qq x ^ 0 / ↑x)))) atTop (𝓝 ((1 + (c * 0 + d * 0 + e * 0)) * (√3 + (c * 0 + d * 0 + e * 0))))
  simp only [mul_zero, add_zero, one_mul] at this
  --> this : Tendsto … atTop (𝓝 √3)
  refine this.congr' ((eventually_gt_atTop 0).mono fun n hn => ?_)
  --> n : ℕ;  hn : 0 < n
  --> ⊢ (1 + (c * (qq n ^ 3 / ↑n) + d * (qq n ^ 2 / ↑n) + e * (qq n ^ 0 / ↑n))) * (√3 + (c * (qq n ^ 3 / ↑n) + d * (qq n ^ 2 / ↑n) + e * (qq n ^ 0 / ↑n))) = … n
  simp [Ls, DD, aa]; field_simp; /-> ⊢ (↑n + (qq n ^ 2 * (c * qq n + d) + e)) * (↑n * √3 + (qq n ^ 2 * (c * qq n + d) + e)) = (↑n + c * qq n ^ 3 + qq n ^ 2 * d + e) * (↑n * √3 + c * qq n ^ 3 + qq n ^ 2 * d + e) -/ ring
lemma Vol_lim : Tendsto (fun n => Vol n / n ^ 2) atTop (𝓝 √3) := by simpa [Vol] using vol_lim 4 0 0
lemma ev_le {f : ℕ → ℝ} {c e} (h : Tendsto (fun n => f n / n ^ 2) atTop (𝓝 c)) (a : ℝ) (he : 0 < e) : ∀ᶠ n in atTop, a * f n ≤ (a * c + e) * n ^ 2 := by
  filter_upwards [(h.const_mul a).eventually (gt_mem_nhds (lt_add_of_pos_right _ he)), eventually_gt_atTop 0] with n a b
  --> n : ℕ;  a : a✝ * (f n / ↑n ^ 2) < a✝ * c + e;  b : 0 < n  ⊢ a✝ * f n ≤ (a✝ * c + e) * ↑n ^ 2
  rw [← div_le_iff₀ (by positivity), mul_div_assoc]; /-> ⊢ a✝ * (f n / ↑n ^ 2) ≤ a✝ * c + e -/ exact a.le
def Good (v : ℝ → ℝ) (c : ℝ) : Prop := ∃ K, 2 ≤ K ∧ ∀ e > 0, ∀ᶠ n : ℕ in atTop, ZZ v K n (2 * n ^ 2) ≤ (√3 * (n : ℝ) ^ 2) ^ (2 * n ^ 2) * exp (-(2 * n ^ 2 * (c - e)))

lemma Good.step {u v c} {τ : ℕ → ℝ} (g : Good u c) (hu : Bd u) (hv : Sm 2 v) (h : ∀ j, 0 < τ j) (J) (p q : ℕ → ℝ)
    (le : ∀ s, 0 ≤ s → u s + Phi (Kern J τ p p) (Kern J τ q p) (Kern J τ q q) v s ≤ v 0 s) :
    Good (v 0) (c + (2 / √3 * (∑ a ∈ range J, p a) ^ 2 - Kern J τ p p 0 0) / 2) := by
  obtain ⟨K0, hK0, g⟩ := g
  --> K0 : ℝ;  hK0 : 2 ≤ K0
  --> g : ∀ e > 0, ∀ᶠ (n : ℕ) in atTop, ZZ u K0 n (2 * n ^ 2) ≤ (√3 * ↑n ^ 2) ^ (2 * n ^ 2) * rexp (-(2 * ↑n ^ 2 * (c - e)))
  set m := 2 / √3 * ∑ a ∈ range J, p a with hm
  have AM := (Apx.const (2 * m)).mul (Apx.sum J fun a => (Apx.const (p a)).mul ((E0_apx (h a) 0).mul (E0_apx (h a) 1)))
  --> AM : Apx (fun n z => 2 * m * ∑ j ∈ range J, p j * (E0 (τ j) n 0 (z 0) * E0 (τ j) n 1 (z 1))) (2 * m * ∑ j ∈ range J, p j * (1 * 1))
  let G (f : ℝ → ℝ → ℝ) (n k) (z : Pt) := 2 * m * ∑ a ∈ range J, q a * (ED (f (τ a)) n k (z k) * E0 (τ a) n (1 - k) (z (1 - k)))
  have AG (f : ℝ → ℝ → ℝ) (c : ∀ a, Continuous (f a)) (t : ∀ a, Tendsto (f (τ a)) (cocompact ℝ) (𝓝 0)) (k) : Apx (fun n z => G f n k z) 0 := by
    simpa using (Apx.const (2 * m)).mul (Apx.sum J fun a => (Apx.const (q a)).mul ((ED_apx (c _) (t a) k).mul (E0_apx (h a) (1 - k))))
  have A0 := AG g0 g0_c fun a => by simpa using g0_t (h a) 0
  --> A0 : ∀ (k : Fin 2), Apx (fun n z => G g0 n k z) 0
  have A1 := AG g1 g1_c fun a => by unfold g1; /-> a : ℕ  ⊢ Tendsto (fun t => -(1 / (2 * τ a)) * (t * g0 (τ a) t)) (cocompact ℝ) (𝓝 0) -/ simpa using (g0_t (h a) 1).const_mul (-(1 / (2 * τ a)))
  --> A1 : ∀ (k : Fin 2), Apx (fun n z => G g1 n k z) 0
  obtain ⟨K1, hK1, low⟩ := (AM.add ((A1 0).add (A1 1))).low
  --> K1 : ℝ;  hK1 : 0 ≤ K1
  --> low : ∀ e > 0, ∀ᶠ (n : ℕ) in atTop, ∀ (z : Pt), 2 * m * ∑ j ∈ range J, p j * (1 * 1) + (0 + 0) - e - K1 * W1 n z ≤ 2 * m * ∑ j ∈ range J, p j * (E0 (τ j) n 0 (z 0) * E0 (τ j) n 1 (z 1)) + (G g1 n 0 z + G g1 n 1 z)
  refine ⟨K0 + K1 + 1, by linarith, fun e he => ?_⟩
  --> e : ℝ;  he : e > 0
  --> ⊢ ∀ᶠ (n : ℕ) in atTop, ZZ (v 0) (K0 + K1 + 1) n (2 * n ^ 2) ≤ (√3 * ↑n ^ 2) ^ (2 * n ^ 2) * rexp (-(2 * ↑n ^ 2 * (c + … - e)))
  have t := ((((tendsto_inv_atTop_zero.comp qq_top).pow 2).pow 2).const_mul (K0 + K1 + 1)).mul_const (Kern J τ q q 1 0)
  --> t : Tendsto (fun x => (K0 + K1 + 1) * (((fun r => r⁻¹) ∘ qq) x ^ 2) ^ 2 * Kern J τ q q 1 0) atTop (𝓝 ((K0 + K1 + 1) * (0 ^ 2) ^ 2 * Kern J τ q q 1 0))
  have he2 := half_pos he
  --> he2 : 0 < e / 2
  filter_upwards [g _ he2, low _ he2, t.eventually (lt_mem_nhds (a := -1) (by simp)), ev_le Vol_lim (m ^ 2) he2] with n g low t vl
  --> n : ℕ;  g : ZZ u K0 n (2 * n ^ 2) ≤ (√3 * ↑n ^ 2) ^ (2 * n ^ 2) * rexp (-(2 * ↑n ^ 2 * (c - e / 2)))
  --> low : ∀ (z : Pt), … - e / 2 - K1 * W1 n z ≤ …
  --> t : -1 < (K0 + K1 + 1) * (((fun r => r⁻¹) ∘ qq) n ^ 2) ^ 2 * Kern J τ q q 1 0
  --> vl : m ^ 2 * Vol n ≤ (m ^ 2 * √3 + e / 2) * ↑n ^ 2
  simp only [mul_one, add_zero] at low
  --> low : ∀ (z : Pt), 2 * m * ∑ x ∈ range J, p x - e / 2 - K1 * W1 n z ≤ …
  refine (mermin (B := m ^ 2 * Vol n) (K1 := K1) (b := 2 * m * ∑ a ∈ range J, p a - e / 2) hv (Kern_sm h J q p) (Kern_sm h J q q) hu (by linarith) hK0
    (fun z => 2 * m * ∑ a ∈ range J, p a * (E0 (τ a) n 0 (z 0) * E0 (τ a) n 1 (z 1))) (G g0 n) (G g1 n)
    (fun i k => ⟨?_, (A0 k).tm i, (A1 k).tm i⟩) (fun x F => ?_) (by simpa only [Fin.sum_univ_two] using low) le (by simp only [Function.comp] at t; unfold aa; linarith)).trans ?_
  --> i : Fin (2 * n ^ 2);  k : Fin 2  ⊢ LD (fun x => G g0 n k (x i)) (fun x => G g1 n k (x i)) i k
  · intro x
    --> x : Cfg (2 * n ^ 2)
    --> ⊢ HasDerivAt (fun t => (fun x => G g0 n k (x i)) (x + t • fun i_1 a => dl i_1 i * dl a k)) ((fun x => G g1 n k (x i)) x) 0
    refine HasDerivAt.const_mul _ (HasDerivAt.fun_sum fun a _ => HasDerivAt.const_mul _ ?_)
    --> a : ℕ;  x✝ : a ∈ range J
    --> ⊢ HasDerivAt (fun t => ED (g0 (τ a)) n k (… i k) * E0 (τ a) n (1 - k) ((x + t • fun i_1 a => dl i_1 i * dl a k) i (1 - k))) (ED (g1 (τ a)) n k (x i k) * E0 (τ a) n (1 - k) (x i (1 - k))) 0
    have d1 := (LD.co (m := i) (k := k) i k).comp (f := ED (g0 (τ a)) n k) (f' := ED (g1 (τ a)) n k) fun s => ((g0_d _ _).comp_sub_const s _).fun_sub ((g0_d _ _).comp_sub_const s _)
    --> d1 : LD (fun x => ED (g0 (τ a)) n k (x i k)) (fun x => ED (g1 (τ a)) n k (x i k) * (dl i i * dl k k)) i k
    have : 1 - k ≠ k := by fin_cases k <;> decide
    simpa [dl, this] using (d1 x).mul_const (E0 (τ a) n (1 - k) (x i (1 - k)))
  --> x F : Cfg (2 * n ^ 2)
  --> ⊢ ∑ i, (2 * m * ∑ a ∈ range J, p a * (E0 (τ a) n 0 (x i 0) * E0 (τ a) n 1 (x i 1)) + ∑ a, G g0 n a (x i) * F i a) - m ^ 2 * Vol n ≤ ∑ i, ∑ j, YY (Kern J τ p p) (Kern J τ q p) (Kern J τ q q) (x i - x j) (F i) (F j)
  · have I := ((HasI.sum univ fun i _ => (HasI.sum (range J) fun a _ => ind_fld n (τ a) (p a) (q a) (x i) (F i)).mul (2 * m))).sub ((ind2_I n).mul (m ^ 2))
    --> I : HasI ℙ (fun x_1 => ∑ i, 2 * m * ∑ i_1 ∈ range J, ind2 n x_1 * fld (τ i_1) (p i_1) (q i_1) (x i) (F i) x_1 - m ^ 2 * ind2 n x_1) (∑ i, 2 * m * ∑ i_1 ∈ range J, (p i_1 * (E0 (τ i_1) n 0 (x i 0) * E0 (τ i_1) n 1 (x i 1)) + ∑ k, q i_1 * (ED (g0 (τ i_1)) n k (x i k) * E0 (τ i_1) n (1 - k) (x i (1 - k))) * F i k) - m ^ 2 * Vol n)
    refine le_trans (le_of_eq ?_) (I.le (sq_I h J p q x F) fun y => ?_)
    --> ⊢ … = ∑ i, 2 * m * ∑ i_1 ∈ range J, (p i_1 * (E0 (τ i_1) n 0 (x i 0) * E0 (τ i_1) n 1 (x i 1)) + ∑ k, q i_1 * (ED (g0 (τ i_1)) n k (x i k) * E0 (τ i_1) n (1 - k) (x i (1 - k))) * F i k) - m ^ 2 * Vol n
    · congr 2 with i
      --> i : Fin (2 * n ^ 2)  ⊢ … + ∑ a, G g0 n a (x i) * F i a = …
      simp only [G, Fin.sum_univ_two, sum_add_distrib, ← sum_mul]; ring
    --> y : Pt
    --> ⊢ ∑ i, 2 * m * ∑ i_1 ∈ range J, ind2 n y * fld (τ i_1) (p i_1) (q i_1) (x i) (F i) y - m ^ 2 * ind2 n y ≤ (∑ i, ∑ a ∈ range J, fld (τ a) (p a) (q a) (x i) (F i) y) ^ 2
    · simp only [← mul_sum]
      --> ⊢ 2 * m * (ind2 n y * ∑ i, ∑ i_1 ∈ range J, …) - m ^ 2 * ind2 n y ≤ …
      rcases ind2_01 n y with k | k <;> rw [k]
      --> k : ind2 n y = 0  ⊢ 2 * m * (0 * …) - m ^ 2 * 0 ≤ …
      · simp [sq_nonneg]
      --> k : ind2 n y = 1  ⊢ 2 * m * (1 * …) - m ^ 2 * 1 ≤ …
      · linarith [sq_nonneg (m - ∑ i, ∑ a ∈ range J, fld (τ a) (p a) (q a) (x i) (F i) y)]
  --> ⊢ rexp (-((↑(2 * n ^ 2) * (2 * m * ∑ a ∈ range J, p a - e / 2 - Kern J τ p p 0 0) - m ^ 2 * Vol n) / 2)) * ZZ u K0 n (2 * n ^ 2) ≤ …
  · refine (mul_le_mul_of_nonneg_left g (exp_pos _).le).trans ?_
    --> ⊢ … * ((√3 * ↑n ^ 2) ^ (2 * n ^ 2) * rexp (-(2 * ↑n ^ 2 * (c - e / 2)))) ≤ …
    rw [mul_left_comm, ← exp_add]; gcongr _ * exp ?_
    --> ⊢ -… + -(2 * ↑n ^ 2 * (c - e / 2)) ≤ -…
    have : m ^ 2 * √3 = 2 * m * ∑ a ∈ range J, p a := by rw [hm]; /-> ⊢ (2 / √3 * ∑ a ∈ range J, p a) ^ 2 * √3 = 2 * (2 / √3 * ∑ a ∈ range J, p a) * ∑ a ∈ range J, p a -/ field_simp
    rw [this] at vl; rw [hm] at vl ⊢; push_cast
    --> vl : (2 / √3 * ∑ a ∈ range J, p a) ^ 2 * Vol n ≤ (2 * (2 / √3 * ∑ a ∈ range J, p a) * ∑ a ∈ range J, p a + e / 2) * ↑n ^ 2
    --> ⊢ -((2 * ↑n ^ 2 * (2 * (2 / √3 * ∑ a ∈ range J, p a) * ∑ a ∈ range J, p a - e / 2 - Kern J τ p p 0 0) - (2 / √3 * ∑ a ∈ range J, p a) ^ 2 * Vol n) / 2) + -(2 * ↑n ^ 2 * (c - e / 2)) ≤ …
    linarith [mul_nonneg he.le (sq_nonneg (n : ℝ))]

lemma Good.wide {v c} (g : Good (v 0) c) (hv : Sm 2 v) {τ : ℕ → ℝ} (h : ∀ j, 0 < τ j) (p : ℕ → ℝ) (J) :
    Good (fun s => v 0 s + ∑ j ∈ range J, p j ^ 2 * G2 (τ j) 0 s) (c + ∑ j ∈ range J, p j ^ 2 * (2 / √3 - 1 / (4 * π * τ j)) / 2) := by
  have S (J) := hv.add (Sm.sum J fun j => (G2_sm (h j) 2).mul (p j ^ 2))
  --> S : ∀ (J : ℕ), Sm 2 fun m s => v m s + ∑ j ∈ range J, p j ^ 2 * G2 (τ j) m s
  induction J with
  --> ⊢ Good (fun s => v 0 s + ∑ j ∈ range 0, p j ^ 2 * G2 (τ j) 0 s) (c + ∑ j ∈ range 0, …)
  | zero => simpa using g
  | succ J ih =>
    --> ih : Good (fun s => v 0 s + ∑ j ∈ range J, p j ^ 2 * G2 (τ j) 0 s) (c + ∑ j ∈ range J, p j ^ 2 * (2 / √3 - 1 / (4 * π * τ j)) / 2)
    --> ⊢ Good (fun s => v 0 s + ∑ j ∈ range (J + 1), p j ^ 2 * G2 (τ j) 0 s) (c + ∑ j ∈ range (J + 1), …)
    convert ih.step ((S J).b 0 (by simp)) (S (J + 1)) (fun _ => half_pos (h J)) 1 (fun _ => p J) 0 (fun s _ => by simp [Phi, Kern, sum_range_succ, sq, add_assoc]) using 1
    --> ⊢ c + … = c + ∑ j ∈ range J, p j ^ 2 * (2 / √3 - 1 / (4 * π * τ j)) / 2 + (2 / √3 * (∑ a ∈ range 1, p J) ^ 2 - Kern 1 (fun x => τ J / 2) (fun x => p J) (fun x => p J) 0 0) / 2
    simp [Kern, G2, sum_range_succ]; /-> ⊢ c + (∑ x ∈ range J, p x ^ 2 * (2 / √3 - (τ x)⁻¹ * (π⁻¹ * 4⁻¹)) / 2 + p J ^ 2 * (2 / √3 - (τ J)⁻¹ * (π⁻¹ * 4⁻¹)) / 2) = c + ∑ x ∈ range J, p x ^ 2 * (2 / √3 - (τ x)⁻¹ * (π⁻¹ * 4⁻¹)) / 2 + (2 / √3 * p J ^ 2 - p J * p J * ((τ J)⁻¹ * (π⁻¹ * 4⁻¹))) / 2 -/ ring
end
noncomputable section
open MeasureTheory Real Filter Topology Finset
lemma pois1 {S : Type} [LinearOrder S] (P : S → (S → ℕ) → ℕ → ℝ) (h0 : ∀ p n k, 0 ≤ P p n k) (h1 : ∀ p n (s : Finset ℕ), ∑ k ∈ s, P p n k ≤ 1)
    (h : ∀ p q n, p ≤ q → P p (Function.update n q 0) = P p n) (L : Finset S) :
    ∀ T : Finset (S → ℕ), (∀ n ∈ T, ∀ p ∉ L, n p = 0) → ∑ n ∈ T, ∏ p ∈ L, P p n (n p) ≤ 1 := by
  classical
  induction L using Finset.induction_on_max with
  | empty =>
    --> ⊢ ∀ (T : Finset (S → ℕ)), (∀ n ∈ T, ∀ p ∉ ∅, n p = 0) → ∑ n ∈ T, ∏ p ∈ ∅, P p n (n p) ≤ 1
    intro T k
    --> T : Finset (S → ℕ);  k : ∀ n ∈ T, ∀ p ∉ ∅, n p = 0
    simpa using card_le_one.2 fun a ha b hb => funext fun p => (k a ha p (by simp)).trans (k b hb p (by simp)).symm
  | insert a L ha ih =>
    --> a : S;  ha : ∀ x ∈ L, x < a
    --> ih : ∀ (T : Finset (S → ℕ)), (∀ n ∈ T, ∀ p ∉ L, n p = 0) → ∑ n ∈ T, ∏ p ∈ L, P p n (n p) ≤ 1
    --> ⊢ ∀ (T : Finset (S → ℕ)), (∀ n ∈ T, ∀ p ∉ insert a L, n p = 0) → ∑ n ∈ T, ∏ p ∈ insert a L, P p n (n p) ≤ 1
    intro T k
    --> T : Finset (S → ℕ);  k : ∀ n ∈ T, ∀ p ∉ insert a L, n p = 0
    rw [← sum_fiberwise_of_maps_to (g := fun n => Function.update n a 0) fun n hn => mem_image_of_mem (fun n => Function.update n a 0) hn]
    --> ⊢ ∑ j ∈ image (fun n => Function.update n a 0) T, ∑ i ∈ T with Function.update i a 0 = j, ∏ p ∈ insert a L, P p i (i p) ≤ 1
    refine le_trans (sum_le_sum fun m _ => ?_) (ih _ ?_)
    --> m : S → ℕ;  x✝ : m ∈ image (fun n => Function.update n a 0) T
    --> ⊢ ∑ i ∈ T with Function.update i a 0 = m, ∏ p ∈ insert a L, P p i (i p) ≤ ∏ p ∈ L, P p m (m p)
    · rw [sum_congr rfl (g := fun n => P a m (n a) * ∏ p ∈ L, P p m (m p)), ← sum_mul]
      --> ⊢ (∑ i ∈ T with Function.update i a 0 = m, P a m (i a)) * ∏ p ∈ L, P p m (m p) ≤ ∏ p ∈ L, P p m (m p)
      · refine mul_le_of_le_one_left (prod_nonneg fun _ _ => h0 ..) ?_
        --> ⊢ ∑ i ∈ T with Function.update i a 0 = m, P a m (i a) ≤ 1
        rw [← sum_image (f := P a m) (g := fun n : S → ℕ => n a)]
        --> ⊢ ∑ x ∈ image (fun n => n a) ({i ∈ T | Function.update i a 0 = m}), P a m x ≤ 1
        · apply h1
        --> ⊢ Set.InjOn (fun n => n a) ↑({i ∈ T | Function.update i a 0 = m})
        intro x hx y hy e
        --> x : S → ℕ;  hx : x ∈ ↑({i ∈ T | Function.update i a 0 = m});  y : S → ℕ
        --> hy : y ∈ ↑({i ∈ T | Function.update i a 0 = m});  e : (fun n => n a) x = (fun n => n a) y  ⊢ x = y
        have := (mem_filter.1 hx).2.trans (mem_filter.1 hy).2.symm
        --> this : Function.update x a 0 = Function.update y a 0
        ext p
        --> p : S  ⊢ x p = y p
        by_cases e' : p = a
        --> e' : p = a
        · rwa [e']
        --> e' : ¬p = a
        · simpa [e'] using congrFun this p
      --> ⊢ ∀ x ∈ {i ∈ T | Function.update i a 0 = m}, ∏ p ∈ insert a L, P p x (x p) = P a m (x a) * ∏ p ∈ L, P p m (m p)
      · intro n hn
        --> n : S → ℕ;  hn : n ∈ {i ∈ T | Function.update i a 0 = m}
        --> ⊢ ∏ p ∈ insert a L, P p n (n p) = P a m (n a) * ∏ p ∈ L, P p m (m p)
        rw [← (mem_filter.1 hn).2, prod_insert fun h => (ha a h).false, h _ _ _ le_rfl]
        --> ⊢ P a n (n a) * ∏ x ∈ L, P x n (n x) = P a n (n a) * ∏ p ∈ L, P p (Function.update n a 0) (Function.update n a 0 p)
        congr 1; refine prod_congr rfl fun p hp => ?_
        --> p : S;  hp : p ∈ L  ⊢ P p n (n p) = P p (Function.update n a 0) (Function.update n a 0 p)
        simp [h _ _ _ (ha p hp).le, (ha p hp).ne]
    --> ⊢ ∀ n ∈ image (fun n => Function.update n a 0) T, ∀ p ∉ L, n p = 0
    · simp only [forall_mem_image]
      --> ⊢ ∀ ⦃x : S → ℕ⦄, x ∈ T → ∀ p ∉ L, Function.update x a 0 p = 0
      intro n hn p hp
      --> n : S → ℕ;  hn : n ∈ T;  p : S;  hp : p ∉ L  ⊢ Function.update n a 0 p = 0
      by_cases e : p = a
      --> e : p = a
      · simp [e]
      --> e : ¬p = a
      · simpa [e, hp] using k n hn p
def occ {S : Type} [DecidableEq S] {N} (c : Fin N → S) (p : S) := Fintype.card {i // c i = p}
lemma occ_card {S : Type} [DecidableEq S] [Fintype S] {N} (c : Fin N → S) :
    #{d : Fin N → S | occ d = occ c} * ∏ p, (occ c p).factorial ≤ N.factorial := by
  have e := sum_card_fiberwise_eq_card_filter (univ : Finset (Equiv.Perm (Fin N))) {d : Fin N → S | occ d = occ c} (fun g => c ∘ g)
  --> e : ∑ j with occ j = occ c, #{i | c ∘ ⇑i = j} = #{i | c ∘ ⇑i ∈ {d | occ d = occ c}}
  refine (card_nsmul_le_sum _ _ _ fun d hd => ?_).trans (e.le.trans ((card_le_univ _).trans (by simp [Fintype.card_perm])))
  --> d : Fin N → S;  hd : d ∈ {d | occ d = occ c}  ⊢ ∏ p, (occ c p).factorial ≤ #{i | c ∘ ⇑i = d}
  let f (p) : {i // d i = p} ≃ {i // c i = p} := Fintype.equivOfCardEq (congrFun (mem_filter.1 hd).2 p)
  unfold occ
  --> ⊢ ∏ p, (Fintype.card { i // c i = p }).factorial ≤ #{i | c ∘ ⇑i = d}
  rw [← DomMulAct.stabilizer_card, Fintype.card_subtype]
  --> ⊢ #{x | c ∘ ⇑x = c} ≤ #{i | c ∘ ⇑i = d}
  refine card_le_card_of_injOn (· * Equiv.ofFiberEquiv f) (fun g hg => ?_) (mul_left_injective _).injOn
  --> g : Equiv.Perm (Fin N);  hg : g ∈ ↑{x | c ∘ ⇑x = c}
  --> ⊢ (fun x => x * Equiv.ofFiberEquiv f) g ∈ ↑{i | c ∘ ⇑i = d}
  exact mem_filter.2 ⟨mem_univ _, funext fun i => (congrFun (mem_filter.1 hg).2 _).trans (Equiv.ofFiberEquiv_map f i)⟩
def lam {S : Type} {N} (z : S → ℝ) (k : S → S → ℝ) (c : Fin N → S) (p : S) := z p * exp (-∑ j, k p (c j))
lemma pois2 {S : Type} [LinearOrder S] [Fintype S] (N) (z : S → ℝ) (k : S → S → ℝ) (hz : ∀ p, 0 ≤ z p) (hk : ∀ p q, p ≤ q → k p q = 0) :
    ∑ c : Fin N → S, (∏ i, lam z k c (c i)) * exp (-∑ p, lam z k c p) ≤ N.factorial := by
  let l (p) (n : S → ℕ) := z p * exp (-∑ q, n q * k p q)
  have l0 (p n) : 0 ≤ l p n := mul_nonneg (hz p) (exp_pos _).le
  have e (c : Fin N → S) (p) : lam z k c p = l p (occ c) := by
    rw [lam, ← Fintype.sum_fiberwise' c (k p)]; /-> ⊢ z p * rexp (-∑ j, ∑ _i, k p j) = l p (occ c) -/ simp [l, occ]
  have := pois1 (fun p n j => l p n ^ j / j.factorial * exp (-l p n)) (fun p n j => by have := l0 p n; positivity) (fun p n s => by
      --> p : S;  n : S → ℕ;  s : Finset ℕ  ⊢ ∑ k ∈ s, l p n ^ k / ↑k.factorial * rexp (-l p n) ≤ 1
      obtain ⟨m, hm⟩ := s.exists_nat_subset_range
      --> m : ℕ;  hm : s ⊆ range m
      have := l0 p n
      --> this : 0 ≤ l p n
      rw [← sum_mul, exp_neg, mul_inv_le_iff₀ (exp_pos _), one_mul]
      --> ⊢ ∑ i ∈ s, l p n ^ i / ↑i.factorial ≤ rexp (l p n)
      exact (sum_le_sum_of_subset_of_nonneg hm fun _ _ _ => by positivity).trans (sum_le_exp_of_nonneg this m))
    (fun p q n h => by
      --> p q : S;  n : S → ℕ;  h : p ≤ q
      --> ⊢ (fun j => l p (Function.update n q 0) ^ j / ↑j.factorial * rexp (-l p (Function.update n q 0))) = fun j => l p n ^ j / ↑j.factorial * rexp (-l p n)
      have : l p (Function.update n q 0) = l p n := by
        simp only [l]; congr 4 with r
        --> r : S  ⊢ ↑(Function.update n q 0 r) * k p r = ↑(n r) * k p r
        by_cases e : r = q <;> simp [e, hk p q h]
      simp only [this]) univ (univ.image (occ (N := N))) (by simp)
  --> this : ∑ n ∈ image occ univ, ∏ p, l p n ^ n p / ↑(n p).factorial * rexp (-l p n) ≤ 1
  refine le_trans ?_ (mul_le_of_le_one_right (by positivity) this)
  --> ⊢ … ≤ ↑N.factorial * ∑ n ∈ image occ univ, ∏ p, l p n ^ n p / ↑(n p).factorial * rexp (-l p n)
  have e2 (c : Fin N → S) (n) : ∏ i, l (c i) n = ∏ p, l p n ^ occ c p := by
    rw [← Fintype.prod_fiberwise' c (l · n)]; /-> ⊢ ∏ j, ∏ _i, l j n = ∏ p, l p n ^ occ c p -/ simp [occ]
  simp only [e, e2]
  --> ⊢ ∑ x, (∏ p, l p (occ x) ^ occ x p) * rexp (-∑ x_1, l x_1 (occ x)) ≤ …
  rw [sum_comp (fun n : S → ℕ => (∏ p, l p n ^ n p) * exp (-∑ p, l p n)) occ, mul_sum]
  --> ⊢ ∑ b ∈ image occ univ, #{a | occ a = b} • ((∏ p, l p b ^ b p) * rexp (-∑ p, l p b)) ≤ ∑ i ∈ image occ univ, ↑N.factorial * ∏ p, l p i ^ i p / ↑(i p).factorial * rexp (-l p i)
  refine sum_le_sum (forall_mem_image.2 fun c _ => ?_)
  --> c : Fin N → S;  x✝ : c ∈ univ
  --> ⊢ #{a | occ a = occ c} • ((∏ p, l p (occ c) ^ occ c p) * rexp (-∑ p, l p (occ c))) ≤ ↑N.factorial * ∏ p, l p (occ c) ^ occ c p / ↑(occ c p).factorial * rexp (-l p (occ c))
  rw [prod_mul_distrib, prod_div_distrib, ← exp_sum, sum_neg_distrib, nsmul_eq_mul, div_mul_eq_mul_div, ← mul_comm_div]
  --> ⊢ ↑(#{a | occ a = occ c}) * … ≤ (↑N.factorial / ∏ x, ↑(occ c x).factorial) * ((∏ x, l x (occ c) ^ occ c x) * rexp (-∑ x, l x (occ c)))
  refine mul_le_mul_of_nonneg_right ?_ (mul_nonneg (prod_nonneg fun _ _ => pow_nonneg (l0 _ _) _) (exp_pos _).le)
  --> ⊢ ↑(#{a | occ a = occ c}) ≤ ↑N.factorial / ∏ x, ↑(occ c x).factorial
  rw [le_div_iff₀ (by positivity)]
  --> ⊢ ↑(#{a | occ a = occ c}) * ∏ x, ↑(occ c x).factorial ≤ ↑N.factorial
  exact_mod_cast occ_card c

abbrev Z2 := ℤ × ℤ
def rot (θ : ℝ) : Pt →ₗ[ℝ] Pt := Matrix.toLin' !![100 * cos θ, -100 * sin θ; 100 * sin θ, 100 * cos θ]
lemma rot0 (θ z) : rot θ z 0 = 100 * (cos θ * z 0 - sin θ * z 1) := by simp [rot, Matrix.mulVec, dotProduct]; /-> ⊢ 100 * cos θ * z 0 + -(100 * sin θ * z 1) = 100 * (cos θ * z 0 - sin θ * z 1) -/ ring
lemma rot1 (θ z) : rot θ z 1 = 100 * (sin θ * z 0 + cos θ * z 1) := by simp [rot, Matrix.mulVec, dotProduct]; /-> ⊢ 100 * sin θ * z 0 + 100 * cos θ * z 1 = 100 * (sin θ * z 0 + cos θ * z 1) -/ ring
def pix (θ : ℝ) (o z : Pt) : Z2 := (⌊rot θ z 0 + o 0⌋, ⌊rot θ z 1 + o 1⌋)
lemma pix_I (θ o p) : HasI volume (fun z => dl (pix θ o z) p) (1 / 10000) := by
  let s : Set Pt := Set.univ.pi fun k => Set.Ico (![(p.1 : ℝ), p.2] k - o k) (![(p.1 : ℝ), p.2] k + 1 - o k)
  have ms : MeasurableSet (rot θ ⁻¹' s) := (rot θ).continuous_of_finiteDimensional.measurable (.univ_pi fun _ => measurableSet_Ico)
  have d : (rot θ).det = 10000 := by rw [rot, LinearMap.det_toLin', Matrix.det_fin_two_of]; /-> ⊢ 100 * cos θ * (100 * cos θ) - -100 * sin θ * (100 * sin θ) = 10000 -/ linarith [sin_sq_add_cos_sq θ]
  have v : volume (rot θ ⁻¹' s) = ENNReal.ofReal (1 / 10000) := by
    rw [Measure.addHaar_preimage_linearMap _ (by simp [d]), d, volume_pi_Ico]; /-> ⊢ ENNReal.ofReal |10000⁻¹| * ∏ i, ENNReal.ofReal (![↑p.1, ↑p.2] i + 1 - o i - (![↑p.1, ↑p.2] i - o i)) = ENNReal.ofReal (1 / 10000) -/ simp
  refine (hasI_of ((integrableOn_const (C := (1 : ℝ)) (μ := volume) (by rw [v]; simp)).integrable_indicator ms)).cg (fun z => ?_) (by rw [integral_indicator_const _ ms, Measure.real, v]; /-> ⊢ (ENNReal.ofReal (1 / 10000)).toReal • 1 = 1 / 10000 -/ simp)
  --> z : Pt  ⊢ (⇑(rot θ) ⁻¹' s).indicator (fun x => 1) z = dl (pix θ o z) p
  simp [Set.indicator, s, dl, pix, Prod.ext_iff, Int.floor_eq_iff, lt_sub_iff_add_lt]
irreducible_def Win : Finset Z2 := Icc 0 112 ×ˢ Icc (-112) 112
def Vol2 (n : ℕ) := (Ls n 0 + 4 * DD n + 6) * (Ls n 1 + 4 * DD n + 6)
lemma ex_L (n θ o) : ∃ L : Finset Z2, #L ≤ 10000 * Vol2 n ∧ ∀ z, ind2 n z = 1 → ∀ d ∈ Win, d + pix θ o z ∈ L := by
  let A : Set Z2 := {p | ∃ z, ind2 n z = 1 ∧ ∃ d ∈ Win, p = d + pix θ o z}
  let f (k) : ℝ → ℝ := (Set.Icc (-(2 * DD n) - 3) (Ls n k + 2 * DD n + 3)).indicator 1
  have I (k) : HasI volume (f k) (Ls n k + 4 * DD n + 6) := by
    refine ⟨continuous_const.integrableOn_Icc.integrable_indicator measurableSet_Icc, ?_⟩
    --> ⊢ ∫ (x : ℝ), f k x = Ls n k + 4 * DD n + 6
    rw [integral_indicator_one measurableSet_Icc, volume_real_Icc_of_le (by linarith [DD_pos n, Ls_nn n k])]; /-> ⊢ Ls n k + 2 * DD n + 3 - (-(2 * DD n) - 3) = Ls n k + 4 * DD n + 6 -/ ring
  have key (L : Finset Z2) (h : ↑L ⊆ A) : #L ≤ 10000 * Vol2 n := by
    have := (HasI.sum L fun p _ => pix_I θ o p).le ((I 0).ten (I 1)) fun y => by
      --> y : Pt  ⊢ ∑ i ∈ L, dl (pix θ o y) i ≤ f 0 (y 0) * f 1 (y 1)
      simp only [dl, sum_ite_eq]; split_ifs with e
      swap; /-> e : pix θ o y ∉ L  ⊢ 0 ≤ f 0 (y 0) * f 1 (y 1) -/ exact mul_nonneg (Set.indicator_nonneg (by simp) _) (Set.indicator_nonneg (by simp) _)
      --> e : pix θ o y ∈ L  ⊢ 1 ≤ f 0 (y 0) * f 1 (y 1)
      obtain ⟨z, hz, d, hd, e⟩ := h e
      --> z : Pt;  hz : ind2 n z = 1;  d : Z2;  hd : d ∈ Win;  e : pix θ o y = d + pix θ o z
      simp only [Win, mem_product, mem_Icc] at hd
      --> hd : (0 ≤ d.1 ∧ d.1 ≤ 112) ∧ -112 ≤ d.2 ∧ d.2 ≤ 112
      simp [pix, Prod.ext_iff] at e
      --> e : ⌊(rot θ) y 0 + o 0⌋ = d.1 + ⌊(rot θ) z 0 + o 0⌋ ∧ ⌊(rot θ) y 1 + o 1⌋ = d.2 + ⌊(rot θ) z 1 + o 1⌋
      have fl (a b : ℝ) (h : ⌊a⌋ ≤ ⌊b⌋ + 112) : a - b ≤ 113 := by
        rify at h; /-> h : ↑⌊a⌋ ≤ ↑⌊b⌋ + 112 -/ linarith [Int.floor_le b, Int.lt_floor_add_one a]
      have b (k) : |rot θ y k - rot θ z k| ≤ 113 := by
        rw [← add_sub_add_right_eq_sub _ _ (o k), abs_sub_le_iff]
        --> ⊢ (rot θ) y k + o k - ((rot θ) z k + o k) ≤ 113 ∧ (rot θ) z k + o k - ((rot θ) y k + o k) ≤ 113
        constructor <;> apply fl <;> fin_cases k <;> simp <;> omega
      have s : (rot θ y 0 - rot θ z 0) ^ 2 + (rot θ y 1 - rot θ z 1) ^ 2 = (sin θ ^ 2 + cos θ ^ 2) * 10000 * ((y 0 - z 0) ^ 2 + (y 1 - z 1) ^ 2) := by
        simp only [rot0, rot1]; /-> ⊢ (100 * (cos θ * y 0 - sin θ * y 1) - 100 * (cos θ * z 0 - sin θ * z 1)) ^ 2 + (100 * (sin θ * y 0 + cos θ * y 1) - 100 * (sin θ * z 0 + cos θ * z 1)) ^ 2 = … -/ ring
      rw [sin_sq_add_cos_sq] at s
      --> s : … = 1 * 10000 * ((y 0 - z 0) ^ 2 + (y 1 - z 1) ^ 2)
      have b2 (k) := sq_le_sq' (abs_le.1 (b k)).1 (abs_le.1 (b k)).2
      --> b2 : ∀ (k : Fin 2), ((rot θ) y k - (rot θ) z k) ^ 2 ≤ 113 ^ 2
      have c : ∀ k, (y k - z k) ^ 2 ≤ 3 ^ 2 := by
        rw [Fin.forall_fin_two]; /-> ⊢ (y 0 - z 0) ^ 2 ≤ 3 ^ 2 ∧ (y 1 - z 1) ^ 2 ≤ 3 ^ 2 -/ constructor <;> linarith [b2 0, b2 1, sq_nonneg (y 0 - z 0), sq_nonneg (y 1 - z 1)]
      have g (k) (h : ind n k (z k) ≠ 0) : f k (y k) = 1 := by
        have ⟨_, _⟩ := Set.mem_of_indicator_ne_zero h
        --> left✝ : -(2 * DD n) ≤ z k;  right✝ : z k ≤ Ls n k + 2 * DD n
        have ⟨_, _⟩ := abs_le_of_sq_le_sq' (c k) (by simp)
        --> left✝ : -3 ≤ y k - z k;  right✝ : y k - z k ≤ 3
        exact Set.indicator_of_mem (Set.mem_Icc.2 ⟨by linarith, by linarith⟩) _
      rw [g 0 (left_ne_zero_of_mul_eq_one hz), g 1 (right_ne_zero_of_mul_eq_one hz), one_mul]
    --> this : ∑ i ∈ L, 1 / 10000 ≤ (Ls n 0 + 4 * DD n + 6) * (Ls n 1 + 4 * DD n + 6)
    rw [sum_const, nsmul_eq_mul] at this; unfold Vol2; /-> this : ↑(#L) * (1 / 10000) ≤ (Ls n 0 + 4 * DD n + 6) * (Ls n 1 + 4 * DD n + 6)  ⊢ ↑(#L) ≤ 10000 * ((Ls n 0 + 4 * DD n + 6) * (Ls n 1 + 4 * DD n + 6)) -/ linarith
  have fin : A.Finite := by
    by_contra h
    --> h : ¬A.Finite  ⊢ False
    obtain ⟨m, hm⟩ := exists_nat_gt (10000 * Vol2 n)
    --> m : ℕ;  hm : 10000 * Vol2 n < ↑m
    obtain ⟨L, a, rfl⟩ := Set.Infinite.exists_subset_card_eq h m
    --> L : Finset Z2;  a : ↑L ⊆ A;  hm : 10000 * Vol2 n < ↑(#L)
    linarith [key L a]
  exact ⟨fin.toFinset, key _ (by simp), fun z hz d hd => fin.mem_toFinset.2 ⟨z, hz, d, hd, rfl⟩⟩

structure Cert (T : Z2 → ℝ) (z c A : ℝ) (u a : Z2 → ℝ) (b : Z2 → Z2 → ℝ) : Prop where
  z0 : 0 < z
  c0 : 0 ≤ c
  T0 : ∀ d, 0 ≤ T d
  u0 : ∀ d : Z2, d.1 < 0 ∨ d.1 = 0 ∧ d.2 ≤ 0 → u d = 0
  a0 : ∀ d ∉ Win, a d = 0
  b0 : ∀ d ∉ Win, ∀ e, b d e = 0
  eA : A = ∑ d ∈ Win, a d
  eT : ∀ e, T e = u e + u (-e) + ∑ d ∈ Win, b d (d + e)
  le : ∀ N (s : Finset (Fin N)) (d : Fin N → Z2), z * exp (-∑ i ∈ s, u (d i)) ≤ c - ∑ i ∈ s, a (d i) + (∑ i ∈ s, ∑ j ∈ s, (1 - dl i j) * b (d i) (d j)) / 2
lemma dl_le {α} [DecidableEq α] (i j : α) : 0 ≤ 1 - dl i j := by unfold dl; split_ifs <;> simp
def UT {N} (T : Z2 → ℝ) (s : Finset (Fin N)) (x : Fin N → Z2) := (1 / 2) * ∑ i ∈ s, ∑ j ∈ s, (1 - dl i j) * T (x i - x j)
variable {T u a : Z2 → ℝ} {z c A : ℝ} {b : Z2 → Z2 → ℝ}
lemma UT_le {N} (h : ∀ d, 0 ≤ T d) (s : Finset (Fin N)) (x) : UT T s x ≤ UT T univ x := by
  have k (i j) := mul_nonneg (dl_le i j) (h (x i - x j))
  --> k : ∀ (i j : Fin N), 0 ≤ (1 - dl i j) * T (x i - x j)
  refine mul_le_mul_of_nonneg_left ?_ (by simp)
  --> ⊢ ∑ i ∈ s, ∑ j ∈ s, (1 - dl i j) * T (x i - x j) ≤ ∑ i, ∑ j, (1 - dl i j) * T (x i - x j)
  exact (sum_le_sum fun i _ => sum_le_univ_sum_of_nonneg (k i)).trans (sum_le_univ_sum_of_nonneg fun i => sum_nonneg fun j _ => k i j)
lemma Cert.sum (C : Cert T z c A u a b) {N} (s : Finset (Fin N)) (x : Fin N → Z2) (L : Finset Z2) (h : ∀ i ∈ s, ∀ d ∈ Win, d + x i ∈ L) :
    ∑ p ∈ L, z * exp (-∑ j ∈ s, u (p - x j)) + ∑ i ∈ s, (A + ∑ j ∈ s, u (x i - x j)) ≤ #L * c + UT T s x := by
  have sh (i) (hi : i ∈ s) (f : Z2 → ℝ) (hf : ∀ d ∉ Win, f d = 0) : ∑ d ∈ Win, f d = ∑ p ∈ L, f (p - x i) :=
    sum_of_injOn (· + x i) (add_left_injective _).injOn (h i hi) (fun p _ k => hf _ fun l => k ⟨_, l, by simp⟩) (by simp)
  have k := sum_le_sum (s := L) fun p _ => C.le N s fun i => p - x i
  --> k : ∑ i ∈ L, z * rexp (-∑ i_1 ∈ s, u (i - x i_1)) ≤ ∑ i ∈ L, (c - ∑ i_1 ∈ s, a (i - x i_1) + (∑ i_1 ∈ s, ∑ j ∈ s, (1 - dl i_1 j) * b (i - x i_1) (i - x j)) / 2)
  have e1 : ∑ p ∈ L, ∑ i ∈ s, a (p - x i) = ∑ i ∈ s, A := sum_comm.trans (sum_congr rfl fun i hi => by rw [C.eA, sh i hi a C.a0])
  have e2 : ∑ p ∈ L, ∑ i ∈ s, ∑ j ∈ s, (1 - dl i j) * b (p - x i) (p - x j) = ∑ i ∈ s, ∑ j ∈ s, ((1 - dl i j) * T (x i - x j) - u (x i - x j) - u (x j - x i)) :=
    sum_comm.trans (sum_congr rfl fun i hi => sum_comm.trans (sum_congr rfl fun j _ => by
      --> i : Fin N;  hi : i ∈ s;  j : Fin N;  x✝ : j ∈ s
      --> ⊢ ∑ x_1 ∈ L, (1 - dl i j) * b (x_1 - x i) (x_1 - x j) = (1 - dl i j) * T (x i - x j) - u (x i - x j) - u (x j - x i)
      rw [C.eT, sh i hi _ fun d hd => C.b0 d hd _]
      --> ⊢ … = (1 - dl i j) * (u (x i - x j) + u (-(x i - x j)) + ∑ p ∈ L, b (p - x i) (p - x i + (x i - x j))) - u (x i - x j) - u (x j - x i)
      by_cases e : i = j
      --> e : i = j
      · simp [dl, e, C.u0 0]
      --> e : ¬i = j
      · simp [dl, e]; /-> ⊢ ∑ x_1 ∈ L, b (x_1 - x i) (x_1 - x j) = u (x i - x j) + u (x j - x i) + ∑ x_1 ∈ L, b (x_1 - x i) (x_1 - x j) - u (x i - x j) - u (x j - x i) -/ ring))
  rw [sum_add_distrib, sum_sub_distrib, ← sum_div, e1, e2, sum_const, nsmul_eq_mul] at k
  --> k : … ≤ ↑(#L) * c - ∑ i ∈ s, A + (∑ i ∈ s, ∑ j ∈ s, ((1 - dl i j) * T (x i - x j) - u (x i - x j) - u (x j - x i))) / 2
  simp only [sum_sub_distrib] at k
  --> k : … ≤ ↑(#L) * c - ∑ i ∈ s, A + (∑ x_1 ∈ s, ∑ x_2 ∈ s, (1 - dl x_1 x_2) * T (x x_1 - x x_2) - ∑ x_1 ∈ s, ∑ x_2 ∈ s, u (x x_1 - x x_2) - ∑ x_1 ∈ s, ∑ x_2 ∈ s, u (x x_2 - x x_1)) / 2
  rw [sum_add_distrib, UT]
  --> ⊢ … + (∑ x ∈ s, A + ∑ x_1 ∈ s, ∑ j ∈ s, u (x x_1 - x j)) ≤ ↑(#L) * c + 1 / 2 * ∑ i ∈ s, ∑ j ∈ s, (1 - dl i j) * T (x i - x j)
  linarith [sum_comm (s := s) (t := s) (f := fun i j => u (x i - x j))]
def Vol3 (n : ℕ) := (Ls n 0 + 4 * DD n + 2 / aa n) * (Ls n 1 + 4 * DD n + 2 / aa n) - Vol n
def Bnd (m c : ℝ) (n N : ℕ) := exp (Vol3 n / m + 10000 * Vol2 n * c) * (N.factorial * m ^ N)
@[reducible] def lexO (L : Finset Z2) : LinearOrder (Option L) := LinearOrder.lift' (β := WithBot (ℤ ×ₗ ℤ)) (Option.map fun p => toLex p.1)
  (Option.map_injective (toLex.injective.comp Subtype.val_injective))
lemma Cert.int (C : Cert T z c A u a b) (n N θ o) :
    ∫ x : Cfg N, exp (-(UT T univ (fun i => pix θ o (x i)) + WW n x)) ≤ Bnd (exp (-A) / z * (1 / 10000)) c n N := by
  obtain ⟨L, cL, hL⟩ := ex_L n θ o
  --> L : Finset Z2;  cL : ↑(#L) ≤ 10000 * Vol2 n
  --> hL : ∀ (z : Pt), ind2 n z = 1 → ∀ d ∈ Win, d + pix θ o z ∈ L
  choose f fI hf using env n
  --> f : Fin 2 → ℝ → ℝ;  fI : ∀ (k : Fin 2), HasI volume (f k) (Ls n k + 4 * DD n + 2 / aa n)
  --> hf : ∀ (k : Fin 2) (t : ℝ), ind n k t ≤ f k t ∧ rexp (-w0 n k t) ≤ f k t
  have z0 := C.z0
  --> z0 : 0 < z
  set m := exp (-A) / z * (1 / 10000)
  --> ⊢ ∫ (x : Cfg N), rexp (-((UT T univ fun i => pix θ o (x i)) + WW n x)) ≤ Bnd m c n N
  have m0 : 0 < m := by positivity
  have v0 : 0 < Vol3 n := by
    have := aa_pos n; have := DD_pos n; have := Ls_nn n 0; have := Ls_nn n 1
    --> this✝² : 0 < aa n;  this✝¹ : 0 < DD n;  this✝ : 0 ≤ Ls n 0;  this : 0 ≤ Ls n 1
    refine sub_pos.2 (mul_lt_mul'' (lt_add_of_pos_right _ ?_) (lt_add_of_pos_right _ ?_) ?_ ?_) <;> positivity
  let zz (p : Option L) := p.elim (Vol3 n / m) fun _ => z
  let k (p q : Option L) := p.elim 0 fun p => q.elim 0 fun q => u (p.1 - q.1)
  let φ (p : Option L) (y : Pt) := p.elim (m / Vol3 n * (f 0 (y 0) * f 1 (y 1) - ind2 n y)) fun p => exp (-A) / z * dl (pix θ o y) p.1
  have zz0 (p) : 0 ≤ zz p := by cases p <;> dsimp [zz] <;> positivity
  have φ0 (p y) : 0 ≤ φ p y := by
    cases p
    --> ⊢ 0 ≤ φ none y
    · exact mul_nonneg (by positivity) (sub_nonneg.2 (mul_le_mul (hf 0 _).1 (hf 1 _).1 (ind_nn ..) ((ind_nn ..).trans (hf 0 _).1)))
    --> val✝ : ↥L  ⊢ 0 ≤ φ (some val✝) y
    · dsimp [φ, dl]; /-> ⊢ 0 ≤ rexp (-A) / z * if pix θ o y = ↑val✝ then 1 else 0 -/ positivity
  have φI (p) : HasI volume (φ p) m := by
    cases p
    --> ⊢ HasI volume (φ none) m
    · exact ((((fI 0).ten (fI 1)).sub (ind2_I n)).mul _).cg (fun _ => rfl) (div_mul_cancel₀ m v0.ne')
    --> val✝ : ↥L  ⊢ HasI volume (φ (some val✝)) m
    · exact (pix_I ..).mul _
  have P := @pois2 (Option L) (lexO L) _ N zz k zz0 (by
    --> ⊢ ∀ (p q : Option ↥L), p ≤ q → k p q = 0
    rintro (_ | p) (_ | q) h <;> try rfl
    --> p q : ↥L;  h : some p ≤ some q  ⊢ k (some p) (some q) = 0
    have := Prod.Lex.toLex_le_toLex.1 (WithBot.coe_le_coe.1 h)
    --> this : (↑p).1 < (↑q).1 ∨ (↑p).1 = (↑q).1 ∧ (↑p).2 ≤ (↑q).2
    apply C.u0; simp only [Prod.fst_sub, Prod.snd_sub]; /-> ⊢ (↑p).1 - (↑q).1 < 0 ∨ (↑p).1 - (↑q).1 = 0 ∧ (↑p).2 - (↑q).2 ≤ 0 -/ omega)
  --> P : ∑ c, (∏ i, lam zz k c (c i)) * rexp (-∑ p, lam zz k c p) ≤ ↑N.factorial
  have I := (HasI.sum univ fun (d : Fin N → Option L) _ => (HasI.pi fun i => φI (d i)).mul ((∏ i, lam zz k d (d i)) * exp (-∑ p, lam zz k d p))).mul (exp (Vol3 n / m + 10000 * Vol2 n * c))
  --> I : HasI (Measure.pi fun x => volume) (fun x => rexp (Vol3 n / m + 10000 * Vol2 n * c) * ∑ i, (∏ i_1, lam zz k i (i i_1)) * rexp (-∑ p, lam zz k i p) * ∏ i_1, φ (i i_1) (x i_1)) (rexp (Vol3 n / m + 10000 * Vol2 n * c) * ∑ i, (∏ i_1, lam zz k i (i i_1)) * rexp (-∑ p, lam zz k i p) * ∏ i, m)
  refine (integral_mono_of_nonneg (.of_forall fun _ => (exp_pos _).le) I.i (.of_forall fun x => ?_)).trans (I.e.le.trans ?_)
  swap
  --> ⊢ rexp (Vol3 n / m + 10000 * Vol2 n * c) * ∑ i, (∏ i_1, lam zz k i (i i_1)) * rexp (-∑ p, lam zz k i p) * ∏ i, m ≤ Bnd m c n N
  · simp only [prod_const, card_univ, Fintype.card_fin, ← sum_mul, Bnd]; /-> ⊢ … * ((∑ i, …) * m ^ N) ≤ rexp (Vol3 n / m + 10000 * Vol2 n * c) * (↑N.factorial * m ^ N) -/ gcongr
  --> x : Fin N → Pt
  --> ⊢ (fun x => …) x ≤ (fun x => rexp (Vol3 n / m + 10000 * Vol2 n * c) * ∑ i, (∏ i_1, lam zz k i (i i_1)) * rexp (-∑ p, lam zz k i p) * ∏ i_1, φ (i i_1) (x i_1)) x
  let s : Finset (Fin N) := {i | ind2 n (x i) = 1}
  have hs (i) (hi : i ∈ s) := hL (x i) (mem_filter.1 hi).2
  --> hs : ∀ i ∈ s, ∀ d ∈ Win, d + pix θ o (x i) ∈ L
  let d (i) : Option L := if h : i ∈ s then some ⟨pix θ o (x i), by simpa using hs i h 0 (by simp [Win])⟩ else none
  have l0 (d : Fin N → _) (p) : 0 ≤ lam zz k d p := mul_nonneg (zz0 _) (exp_pos _).le
  have l1 : lam zz k d none = Vol3 n / m := by simp [lam, zz, k]
  have l2 (p : L) : lam zz k d (some p) = z * exp (-∑ j ∈ s, u (p.1 - pix θ o (x j))) := by
    rw [lam, ← Fintype.sum_ite_mem s]; congr 4 with j
    --> j : Fin N  ⊢ k (some p) (d j) = if j ∈ s then u (↑p - pix θ o (x j)) else 0
    by_cases h : j ∈ s <;> simp [d, k, h]
  refine le_trans ?_ (mul_le_mul_of_nonneg_left (single_le_sum (fun d _ => mul_nonneg (mul_nonneg (prod_nonneg fun _ _ => l0 _ _) (exp_pos _).le) (prod_nonneg fun _ _ => φ0 _ _)) (mem_univ d)) (exp_pos _).le)
  --> ⊢ … ≤ … * ((∏ i, lam zz k d (d i)) * rexp (-∑ p, lam zz k d p) * ∏ i, φ (d i) (x i))
  have p1 (i) : exp (-((if i ∈ s then A + ∑ j ∈ s, u (pix θ o (x i) - pix θ o (x j)) else 0) + W1 n (x i))) ≤ lam zz k d (d i) * φ (d i) (x i) := by
    split_ifs with h
    --> h : i ∈ s
    --> ⊢ rexp (-(A + ∑ j ∈ s, u (pix θ o (x i) - pix θ o (x j)) + W1 n (x i))) ≤ lam zz k d (d i) * φ (d i) (x i)
    · rw [show d i = _ from dif_pos h, l2]
      --> ⊢ … ≤ z * rexp (-∑ j ∈ s, u (↑⟨pix θ o (x i), ⋯⟩ - pix θ o (x j))) * φ (some ⟨pix θ o (x i), ⋯⟩) (x i)
      refine (exp_le_exp.2 (neg_le_neg (le_add_of_nonneg_right (W1_nn ..)))).trans_eq ?_
      --> ⊢ rexp (-(A + …)) = …
      simp [φ, dl, exp_add]; /-> ⊢ rexp (-…) * rexp (-A) = z * rexp (-∑ j ∈ s, u (pix θ o (x i) - pix θ o (x j))) * (rexp (-A) / z) -/ field_simp
    --> h : i ∉ s  ⊢ rexp (-(0 + W1 n (x i))) ≤ lam zz k d (d i) * φ (d i) (x i)
    · rw [show d i = _ from dif_neg h, l1]
      --> ⊢ rexp (-(0 + W1 n (x i))) ≤ Vol3 n / m * φ none (x i)
      have := (ind2_01 n (x i)).resolve_right (by simpa [s] using h)
      --> this : ind2 n (x i) = 0
      convert mul_le_mul (hf 0 (x i 0)).2 (hf 1 (x i 1)).2 (exp_pos _).le ((exp_pos _).le.trans (hf 0 _).2) using 1
      --> ⊢ instLE = instPreorder.toLE
      · rfl
      --> ⊢ rexp (-(0 + W1 n (x i))) = rexp (-w0 n 0 (x i 0)) * rexp (-w0 n 1 (x i 1))
      · simp [W1, ← exp_add, add_comm]
      --> ⊢ Vol3 n / m * φ none (x i) = f 0 (x i 0) * f 1 (x i 1)
      · simp [φ, this]; /-> ⊢ Vol3 n / m * (m / Vol3 n * (f 0 (x i 0) * f 1 (x i 1))) = f 0 (x i 0) * f 1 (x i 1) -/ field_simp
  have p2 := prod_le_prod (s := univ) (fun _ _ => (exp_pos _).le) fun i _ => p1 i
  --> p2 : ∏ i, rexp (-((if i ∈ s then A + ∑ j ∈ s, u (pix θ o (x i) - pix θ o (x j)) else 0) + W1 n (x i))) ≤ ∏ i, lam zz k d (d i) * φ (d i) (x i)
  beta_reduce
  --> ⊢ rexp (-((UT T univ fun i => pix θ o (x i)) + WW n x)) ≤ rexp (Vol3 n / m + 10000 * Vol2 n * c) * ((∏ i, lam zz k d (d i)) * rexp (-∑ p, lam zz k d p) * ∏ i, φ (d i) (x i))
  rw [mul_right_comm (∏ _, _), ← prod_mul_distrib]
  --> ⊢ … ≤ … * ((∏ x_1, lam zz k d (d x_1) * φ (d x_1) (x x_1)) * rexp (-∑ p, lam zz k d p))
  grw [← p2]
  --> ⊢ … ≤ … * ((∏ i, rexp (-((if i ∈ s then A + ∑ j ∈ s, u (pix θ o (x i) - pix θ o (x j)) else 0) + W1 n (x i)))) * rexp (-∑ p, lam zz k d p))
  rw [← exp_sum, ← exp_add, ← exp_add, exp_le_exp, Fintype.sum_option, l1, sum_neg_distrib, sum_add_distrib, Fintype.sum_ite_mem]
  --> ⊢ -… ≤ Vol3 n / m + 10000 * Vol2 n * c + (-(∑ i ∈ s, (A + …) + ∑ x_1, W1 n (x x_1)) + -(Vol3 n / m + ∑ i, lam zz k d (some i)))
  simp only [l2]
  --> ⊢ … ≤ Vol3 n / m + 10000 * Vol2 n * c + (… + -(Vol3 n / m + ∑ x_1, z * rexp (-∑ j ∈ s, u (↑x_1 - pix θ o (x j)))))
  rw [sum_coe_sort L fun p => z * exp (-∑ j ∈ s, u (p - pix θ o (x j))), WW]
  --> ⊢ -((UT T univ fun i => pix θ o (x i)) + ∑ i, W1 n (x i)) ≤ Vol3 n / m + 10000 * Vol2 n * c + (… + -(Vol3 n / m + ∑ i ∈ L, z * rexp (-∑ j ∈ s, u (i - pix θ o (x j)))))
  linarith [C.sum s _ L hs, UT_le C.T0 s fun i => pix θ o (x i), mul_le_mul_of_nonneg_right cL C.c0]

def un : Measure ℝ := volume.restrict (Set.Ico 0 1)
instance : IsProbabilityMeasure un := ⟨by simp [un]⟩
lemma floor_I (x : ℝ) : HasI un (fun o => ⌊x + o⌋) x := by
  have a := Int.floor_le x; have b := Int.lt_floor_add_one x
  --> a : ↑⌊x⌋ ≤ x;  b : x < ↑⌊x⌋ + 1
  have I := (HasI.const (μ := un) ⌊x⌋).add (hasI_of ((integrable_const (1 : ℝ)).indicator (measurableSet_Ici (a := ⌊x⌋ + 1 - x))))
  --> I : HasI un (fun x_1 => ↑⌊x⌋ + (Set.Ici (↑⌊x⌋ + 1 - x)).indicator (fun x => 1) x_1) (↑⌊x⌋ + ∫ (x_1 : ℝ), (Set.Ici (↑⌊x⌋ + 1 - x)).indicator (fun x => 1) x_1 ∂un)
  have e : ∀ᵐ o ∂un, (⌊x⌋ : ℝ) + (Set.Ici (⌊x⌋ + 1 - x)).indicator (fun _ => 1) o = ⌊x + o⌋ := by
    filter_upwards [show ∀ᵐ o ∂un, _ from ae_restrict_mem measurableSet_Ico] with o ⟨c, d⟩
    --> o : ℝ;  c : 0 ≤ o;  d : o < 1
    simp only [Set.indicator, Set.mem_Ici]
    --> ⊢ (↑⌊x⌋ + if ↑⌊x⌋ + 1 - x ≤ o then 1 else 0) = ↑⌊x + o⌋
    split_ifs <;> norm_cast <;> symm <;> rw [Int.floor_eq_iff] <;> push_cast <;> constructor <;> linarith
  --> e : ∀ᵐ (o : ℝ) ∂un, ↑⌊x⌋ + (Set.Ici (↑⌊x⌋ + 1 - x)).indicator (fun x => 1) o = ↑⌊x + o⌋
  refine ⟨I.i.congr e, ?_⟩
  --> ⊢ ∫ (x_1 : ℝ), ↑⌊x + x_1⌋ ∂un = x
  rw [← integral_congr_ae e, I.e, integral_indicator_const _ measurableSet_Ici, un, measureReal_restrict_apply measurableSet_Ici, Set.inter_comm, Set.Ico_inter_Ici, max_eq_right (by linarith), volume_real_Ico_of_le (by linarith)]
  --> ⊢ ↑⌊x⌋ + (1 - (↑⌊x⌋ + 1 - x)) • 1 = x
  simp; /-> ⊢ ↑⌊x⌋ + (1 - (↑⌊x⌋ + 1 - x)) = x -/ ring
def bil (T : Z2 → ℝ) (p q : ℤ) (x y : ℝ) := T (p, q) * ((p + 1 - x) * (q + 1 - y)) + T (p + 1, q) * ((x - p) * (q + 1 - y)) + T (p, q + 1) * ((p + 1 - x) * (y - q)) + T (p + 1, q + 1) * ((x - p) * (y - q))
def interp (T : Z2 → ℝ) (x y : ℝ) := bil T ⌊x⌋ ⌊y⌋ x y
lemma off_I (T θ x y) : HasI (Measure.pi fun _ => un) (fun o => T (pix θ o x - pix θ o y)) (interp T (rot θ (x - y) 0) (rot θ (x - y) 1)) := by
  simp only [map_sub, Pi.sub_apply, pix, Prod.mk_sub_mk]
  --> ⊢ HasI (Measure.pi fun x => un) (fun o => T (⌊(rot θ) x 0 + o 0⌋ - ⌊(rot θ) y 0 + o 0⌋, ⌊(rot θ) x 1 + o 1⌋ - ⌊(rot θ) y 1 + o 1⌋)) (interp T ((rot θ) x 0 - (rot θ) y 0) ((rot θ) x 1 - (rot θ) y 1))
  generalize rot θ x = x; generalize rot θ y = y
  --> ⊢ HasI (Measure.pi fun x => un) (fun o => T (⌊x 0 + o 0⌋ - ⌊y 0 + o 0⌋, ⌊x 1 + o 1⌋ - ⌊y 1 + o 1⌋)) (interp T (x 0 - y 0) (x 1 - y 1))
  have I (k) := (floor_I (x k)).sub (floor_I (y k))
  --> I : ∀ (k : Fin 2), HasI un (fun x_1 => ↑⌊x k + x_1⌋ - ↑⌊y k + x_1⌋) (x k - y k)
  have a (k) := (HasI.const (⌊x k - y k⌋ + 1)).sub (I k)
  --> a : ∀ (k : Fin 2), HasI un (fun x_1 => ↑⌊x k - y k⌋ + 1 - (↑⌊x k + x_1⌋ - ↑⌊y k + x_1⌋)) (↑⌊x k - y k⌋ + 1 - (x k - y k))
  have b (k) := (I k).sub (.const ⌊x k - y k⌋)
  --> b : ∀ (k : Fin 2), HasI un (fun x_1 => ↑⌊x k + x_1⌋ - ↑⌊y k + x_1⌋ - ↑⌊x k - y k⌋) (x k - y k - ↑⌊x k - y k⌋)
  refine HasI.cg (f := fun o => bil T ⌊x 0 - y 0⌋ ⌊x 1 - y 1⌋ (⌊x 0 + o 0⌋ - ⌊y 0 + o 0⌋) (⌊x 1 + o 1⌋ - ⌊y 1 + o 1⌋)) ?_ (fun o => ?_) rfl
  --> ⊢ HasI (Measure.pi fun x => un) (fun o => bil T ⌊x 0 - y 0⌋ ⌊x 1 - y 1⌋ (↑⌊x 0 + o 0⌋ - ↑⌊y 0 + o 0⌋) (↑⌊x 1 + o 1⌋ - ↑⌊y 1 + o 1⌋)) (interp T (x 0 - y 0) (x 1 - y 1))
  · have t {f g c d} (h : HasI un f c) (k : HasI un g d) (r) : HasI (Measure.pi fun _ => un) (fun x : Pt => r * (f (x 0) * g (x 1))) (r * (c * d)) :=
      ((HasI.pi (μ := un) (f := ![f, g]) (c := ![c, d]) (Fin.forall_fin_two.2 ⟨h, k⟩)).mul r).cg (by simp) (by simp)
    --> t : ∀ {f g : ℝ → ℝ} {c d : ℝ}, HasI un f c → HasI un g d → ∀ (r : ℝ), HasI (Measure.pi fun x => un) (fun x => r * (f (x 0) * g (x 1))) (r * (c * d))
    exact (((t (a 0) (a 1) _).add (t (b 0) (a 1) _)).add (t (a 0) (b 1) _)).add (t (b 0) (b 1) _)
  --> o : Fin 2 → ℝ
  --> ⊢ bil T ⌊x 0 - y 0⌋ ⌊x 1 - y 1⌋ (↑⌊x 0 + o 0⌋ - ↑⌊y 0 + o 0⌋) (↑⌊x 1 + o 1⌋ - ↑⌊y 1 + o 1⌋) = …
  have e (k) : ⌊x k + o k⌋ - ⌊y k + o k⌋ = ⌊x k - y k⌋ ∨ ⌊x k + o k⌋ - ⌊y k + o k⌋ = ⌊x k - y k⌋ + 1 := by
    have a := Int.le_floor_add (x k - y k) (y k + o k); have b := Int.le_floor_add_floor (x k - y k) (y k + o k)
    --> a : ⌊x k - y k⌋ + ⌊y k + o k⌋ ≤ ⌊x k - y k + (y k + o k)⌋
    --> b : ⌊x k - y k + (y k + o k)⌋ - 1 ≤ ⌊x k - y k⌋ + ⌊y k + o k⌋
    rw [← add_assoc, sub_add_cancel] at a b; /-> a : ⌊x k - y k⌋ + ⌊y k + o k⌋ ≤ ⌊x k + o k⌋;  b : ⌊x k + o k⌋ - 1 ≤ ⌊x k - y k⌋ + ⌊y k + o k⌋ -/ omega
  simp only [← Int.cast_sub]
  --> ⊢ bil T ⌊x 0 - y 0⌋ ⌊x 1 - y 1⌋ ↑(⌊x 0 + o 0⌋ - ⌊y 0 + o 0⌋) ↑(⌊x 1 + o 1⌋ - ⌊y 1 + o 1⌋) = …
  rcases e 0 with h | h <;> rcases e 1 with k | k <;> rw [h, k] <;> simp [bil]

lemma Cert.avg (C : Cert T z c A u a b) {v} (hv : Bd v) {K : ℕ} (hK : 0 < K) (θ : ℕ → ℝ)
    (h : ∀ y, ∑ k ∈ range K, interp T (rot (θ k) y 0) (rot (θ k) y 1) ≤ K * v (nsq y)) (n N) : ZZ v 2 n N ≤ Bnd (exp (-A) / z * (1 / 10000)) c n N := by
  let μ : Measure Pt := Measure.pi fun _ => un
  let F (k) (p : Cfg N × Pt) := exp (-(UT T univ (fun i => pix (θ k) p.2 (p.1 i)) + WW n p.1))
  have m (k) : Measurable (F k) := by
    have : Measurable T := .of_discrete
    simp only [F, UT, pix, rot0, rot1]; /-> ⊢ Measurable fun p => rexp (-(1 / 2 * ∑ x, ∑ x_1, (1 - dl x x_1) * T ((⌊100 * (cos (θ k) * p.1 x 0 - sin (θ k) * p.1 x 1) + p.2 0⌋, ⌊100 * (sin (θ k) * p.1 x 0 + cos (θ k) * p.1 x 1) + p.2 1⌋) - (⌊100 * (cos (θ k) * p.1 x_1 0 - sin (θ k) * p.1 x_1 1) + p.2 0⌋, ⌊100 * (sin (θ k) * p.1 x_1 0 + cos (θ k) * p.1 x_1 1) + p.2 1⌋)) + WW n p.1)) -/ fun_prop
  have bd (k p) : ‖F k p‖ ≤ exp (-WW n p.1) := by
    simpa [F, UT] using UT_le C.T0 ∅ fun i => pix (θ k) p.2 (p.1 i)
  have i (k) : Integrable (F k) (volume.prod μ) := (WW_int.comp_fst μ).mono' (m k).aestronglyMeasurable (.of_forall (bd k))
  have i2 (k x) : Integrable (fun o => F k (x, o)) μ := (integrable_const (exp (-WW n x))).mono' ((m k).comp measurable_prodMk_left).aestronglyMeasurable (.of_forall fun o => bd k _)
  refine le_of_mul_le_mul_left (a := (K : ℝ)) ?_ (by positivity)
  --> ⊢ ↑K * ZZ v 2 n N ≤ ↑K * Bnd (rexp (-A) / z * (1 / 10000)) c n N
  refine (((ZZ_I hv le_rfl n N).mul K).le (HasI.sum (range K) fun k _ => hasI_of (i k).integral_prod_left) fun x => ?_).trans ?_
  --> x : Cfg N  ⊢ ↑K * rexp (-HH v 2 n x) ≤ ∑ i ∈ range K, ∫ (y : Pt), F i (x, y) ∂μ
  · have I (k) := (HasI.sum univ fun i _ => HasI.sum univ fun j _ => (off_I T (θ k) (x i) (x j)).mul (1 - dl i j)).mul (1 / 2)
    --> I : ∀ (k : ℕ), HasI (Measure.pi fun x => un) (fun x_1 => 1 / 2 * ∑ i, ∑ i_1, (1 - dl i i_1) * T (pix (θ k) x_1 (x i) - pix (θ k) x_1 (x i_1))) (1 / 2 * ∑ i, ∑ i_1, (1 - dl i i_1) * interp T ((rot (θ k)) (x i - x i_1) 0) ((rot (θ k)) (x i - x i_1) 1))
    refine le_trans ?_ (sum_le_sum fun k _ => (((HasI.const (1 + UU v x)).sub (I k)).mul (exp (-HH v 2 n x))).le (hasI_of (i2 k x)) fun o => ?_)
    --> ⊢ ↑K * rexp (-HH v 2 n x) ≤ ∑ i ∈ range K, rexp (-HH v 2 n x) * (1 + UU v x - 1 / 2 * ∑ i_1, ∑ i_2, (1 - dl i_1 i_2) * interp T ((rot (θ i)) (x i_1 - x i_2) 0) ((rot (θ i)) (x i_1 - x i_2) 1))
    · rw [← mul_sum, mul_comm]; gcongr
      --> ⊢ ↑K ≤ ∑ i ∈ range K, …
      have := sum_le_sum (s := univ) fun i _ => sum_le_sum (s := univ) fun j _ => (mul_le_mul_of_nonneg_left (h (x i - x j)) (dl_le i j)).trans_eq (mul_left_comm ..)
      --> this : ∑ i, ∑ i_1, (1 - dl i i_1) * ∑ k ∈ range K, interp T ((rot (θ k)) (x i - x i_1) 0) ((rot (θ k)) (x i - x i_1) 1) ≤ ∑ i, ∑ i_1, ↑K * ((1 - dl i i_1) * v (nsq (x i - x i_1)))
      simp only [sum_sub_distrib, ← mul_sum, sum_comm (s := range K) (t := univ), sum_const, card_range, nsmul_eq_mul, UU] at this ⊢
      --> this : … ≤ ↑K * ∑ i, ∑ i_1, (1 - dl i i_1) * v (nsq (x i - x i_1))
      --> ⊢ ↑K ≤ ↑K * (1 + (∑ i, ∑ j, (1 - dl i j) * v (nsq (x i - x j))) * (1 / 2)) - 1 / 2 * ∑ x_1, ∑ x_2, (1 - dl x_1 x_2) * ∑ i ∈ range K, interp T ((rot (θ i)) (x x_1 - x x_2) 0) ((rot (θ i)) (x x_1 - x x_2) 1)
      linarith
    --> k : ℕ;  x✝ : k ∈ range K;  o : Fin 2 → ℝ
    --> ⊢ rexp (-HH v 2 n x) * (1 + UU v x - 1 / 2 * ∑ i, ∑ i_1, (1 - dl i i_1) * T (pix (θ k) o (x i) - pix (θ k) o (x i_1))) ≤ F k (x, o)
    · rw [add_sub_assoc, add_comm]; grw [add_one_le_exp]
      --> ⊢ rexp (-HH v 2 n x) * rexp (UU v x - …) ≤ F k (x, o)
      rw [← exp_add]; apply exp_le_exp.2; simp only [HH, UT]; /-> ⊢ -(UU v x + 2 * WW n x) + … ≤ -(1 / 2 * ∑ i, ∑ i_1, (1 - dl i i_1) * T (pix (θ k) o (x i) - pix (θ k) o (x i_1)) + WW n x) -/ linarith [WW_nn n x]
  --> ⊢ ∑ i ∈ range K, ∫ (x : Cfg N), ∫ (y : Pt), F i (x, y) ∂μ ≤ ↑K * Bnd (rexp (-A) / z * (1 / 10000)) c n N
  · refine (sum_le_card_nsmul _ _ _ fun k _ => ?_).trans_eq (by rw [card_range, nsmul_eq_mul])
    --> k : ℕ;  x✝ : k ∈ range K
    --> ⊢ ∫ (x : Cfg N), ∫ (y : Pt), F k (x, y) ∂μ ≤ Bnd (rexp (-A) / z * (1 / 10000)) c n N
    rw [integral_integral_swap (f := fun x o => F k (x, o)) (i k)]
    --> ⊢ ∫ (y : Pt), ∫ (x : Cfg N), F k (x, y) ∂μ ≤ Bnd (rexp (-A) / z * (1 / 10000)) c n N
    exact (hasI_of (i k).integral_prod_right).le (.const _) fun o => C.int n N _ o

lemma stir {e : ℝ} (he : 0 < e) : ∀ᶠ N : ℕ in atTop, N.factorial ≤ (N : ℝ) ^ N * exp (N * (e - 1)) := by
  filter_upwards [Stirling.tendsto_stirlingSeq_sqrt_pi.eventually (gt_mem_nhds (lt_add_one _)), eventually_gt_atTop 0,
    ((tendsto_exp_mul_div_rpow_atTop (1 / 2) e he).comp tendsto_natCast_atTop_atTop).eventually_ge_atTop ((√π + 1) * √2)] with N a b c
  --> N : ℕ;  a : Stirling.stirlingSeq N < √π + 1;  b : 0 < N
  --> c : (√π + 1) * √2 ≤ ((fun x => rexp (e * x) / x ^ (1 / 2)) ∘ Nat.cast) N
  rw [Stirling.stirlingSeq, div_lt_iff₀ (by positivity), sqrt_mul (by simp), ← mul_assoc, ← mul_assoc] at a
  --> a : ↑N.factorial < (√π + 1) * √2 * √↑N * (↑N / rexp 1) ^ N
  rw [Function.comp, ← sqrt_eq_rpow, le_div_iff₀ (by positivity)] at c
  --> c : (√π + 1) * √2 * √↑N ≤ rexp (e * ↑N)
  grw [a.le, c]
  --> ⊢ rexp (e * ↑N) * (↑N / rexp 1) ^ N ≤ ↑N ^ N * rexp (↑N * (e - 1))
  rw [mul_sub, exp_sub, exp_nat_mul 1, div_pow, mul_comm e]; apply le_of_eq; /-> ⊢ rexp (↑N * e) * (↑N ^ N / rexp 1 ^ N) = ↑N ^ N * (rexp (↑N * e) / rexp 1 ^ N) -/ ring
lemma NN_top : Tendsto (fun n : ℕ => 2 * n ^ 2) atTop atTop := tendsto_atTop_mono (fun n => by dsimp; nlinarith) tendsto_id
lemma Cert.good (C : Cert T z c A u a b) {v} (hv : Bd v) {K : ℕ} (hK : 0 < K) (θ : ℕ → ℝ)
    (h : ∀ y, ∑ k ∈ range K, interp T (rot (θ k) y 0) (rot (θ k) y 1) ≤ K * v (nsq y)) : Good v (1 + A + log (5000 * √3 * z) - 5000 * √3 * c) := by
  refine ⟨2, le_rfl, fun e he => ?_⟩
  --> e : ℝ;  he : e > 0
  --> ⊢ ∀ᶠ (n : ℕ) in atTop, ZZ v 2 n (2 * n ^ 2) ≤ (√3 * ↑n ^ 2) ^ (2 * n ^ 2) * rexp (-(2 * ↑n ^ 2 * (1 + A + log (5000 * √3 * z) - 5000 * √3 * c - e)))
  have t2 : Tendsto (fun n => Vol2 n / n ^ 2) atTop (𝓝 √3) := by simpa [Vol2] using vol_lim 4 0 6
  have t3 : Tendsto (fun n => Vol3 n / n ^ 2) atTop (𝓝 0) := by simpa [Vol3, sub_div] using (vol_lim 4 2 0).sub Vol_lim
  have h2 := half_pos he; have z0 := C.z0
  --> h2 : 0 < e / 2;  z0 : 0 < z
  have k := C.avg hv hK θ h
  --> k : ∀ (n N : ℕ), ZZ v 2 n N ≤ Bnd (rexp (-A) / z * (1 / 10000)) c n N
  have em : exp (-A) / z * (1 / 10000) = √3 / 2 * exp (-A - log (5000 * √3 * z)) := by
    rw [exp_sub, exp_log (by positivity)]; field_simp; /-> ⊢ 2 * 5000 = 10000 -/ norm_num
  filter_upwards [NN_top.eventually (stir h2), ev_le t2 (10000 * c) h2, ev_le t3 (√3 / 2 * exp (-A - log (5000 * √3 * z)))⁻¹ h2] with n a b d
  --> C : Cert T z c A u a✝ b✝;  n : ℕ
  --> a : ↑(2 * n ^ 2).factorial ≤ ↑(2 * n ^ 2) ^ (2 * n ^ 2) * rexp (↑(2 * n ^ 2) * (e / 2 - 1))
  --> b : 10000 * c * Vol2 n ≤ (10000 * c * √3 + e / 2) * ↑n ^ 2
  --> d : (√3 / 2 * rexp (-A - log (5000 * √3 * z)))⁻¹ * Vol3 n ≤ ((√3 / 2 * rexp (-A - log (5000 * √3 * z)))⁻¹ * 0 + e / 2) * ↑n ^ 2
  grw [k, Bnd, a, em]
  --> ⊢ rexp (Vol3 n / (√3 / 2 * rexp (-A - log (5000 * √3 * z))) + 10000 * Vol2 n * c) * (↑(2 * n ^ 2) ^ (2 * n ^ 2) * rexp (↑(2 * n ^ 2) * (e / 2 - 1)) * (√3 / 2 * rexp (-A - log (5000 * √3 * z))) ^ (2 * n ^ 2)) ≤ …
  rw [mul_pow (√3 / 2), mul_mul_mul_comm, ← mul_pow, ← exp_nat_mul, mul_left_comm, ← exp_add, ← exp_add]
  --> ⊢ (↑(2 * n ^ 2) * (√3 / 2)) ^ (2 * n ^ 2) * rexp (… + 10000 * Vol2 n * c + (↑(2 * n ^ 2) * (e / 2 - 1) + ↑(2 * n ^ 2) * (-A - log (5000 * √3 * z)))) ≤ …
  push_cast
  --> ⊢ (2 * ↑n ^ 2 * (√3 / 2)) ^ (2 * n ^ 2) * rexp (… + (2 * ↑n ^ 2 * (e / 2 - 1) + 2 * ↑n ^ 2 * (-A - log (5000 * √3 * z)))) ≤ …
  gcongr ?_ ^ _ * exp ?_
  --> ⊢ 2 * ↑n ^ 2 * (√3 / 2) ≤ √3 * ↑n ^ 2
  · linarith
  --> ⊢ Vol3 n / (√3 / 2 * rexp (-A - log (5000 * √3 * z))) + 10000 * Vol2 n * c + (2 * ↑n ^ 2 * (e / 2 - 1) + 2 * ↑n ^ 2 * (-A - log (5000 * √3 * z))) ≤ -(2 * ↑n ^ 2 * (1 + A + log (5000 * √3 * z) - 5000 * √3 * c - e))
  · rw [div_eq_inv_mul]; /-> ⊢ …⁻¹ * Vol3 n + 10000 * Vol2 n * c + … ≤ … -/ linarith

def epot {N} (x : Cfg N) := UU (fun s => 14 / √s ^ 3) x
def cell (n : ℕ) : Set Pt := Set.univ.pi fun k => Set.Icc 0 (Ls n k)
def cells (n N : ℕ) : Set (Cfg N) := Set.univ.pi fun _ => cell n
lemma cells_m (n N) : MeasurableSet (cells n N) := .univ_pi fun _ => .univ_pi fun _ => measurableSet_Icc
lemma tri_sum {N} (f : Fin N → Fin N → ℝ) (h : ∀ i j, f i j = f j i) : ∑ i, ∑ j ∈ Iio i, f i j = (∑ i, ∑ j, (1 - dl i j) * f i j) * (1 / 2) := by
  have e (i j) : (1 - dl i j) * f i j = (if j ∈ Iio i then f i j else 0) + (if i ∈ Iio j then f j i else 0) := by
    rcases lt_trichotomy i j with k | k | k
    --> k : i < j
    · simp [dl, k, k.ne, k.not_gt, h]
    --> k : i = j
    · simp [dl, k]
    --> k : j < i
    · simp [dl, k, k.ne', k.not_gt]
  simp only [e, sum_add_distrib]
  --> ⊢ ∑ i, ∑ j < i, f i j = ((∑ x, ∑ x_1, if x_1 ∈ Iio x then f x x_1 else 0) + ∑ x, ∑ x_1, if x ∈ Iio x_1 then f x_1 x else 0) * (1 / 2)
  rw [sum_comm (f := fun i j => if i ∈ Iio j then f j i else 0)]
  --> ⊢ ∑ i, ∑ j < i, f i j = (… + ∑ y, ∑ x, if x ∈ Iio y then f y x else 0) * (1 / 2)
  simp only [Fintype.sum_ite_mem]; /-> ⊢ ∑ i, ∑ j < i, f i j = (∑ i, ∑ j < i, f i j + ∑ i, ∑ j < i, f i j) * (1 / 2) -/ ring
lemma pf_eq (N n : ℕ) : partitionFunction N n 1 = ∫ x in cells n N, exp (-epot x) := by
  let e : Cfg N ≃ᵐ (Fin N → Space) := .piCongrRight fun _ => MeasurableEquiv.toLp 2 Pt
  have : MeasurePreserving e := volume_preserving_pi fun _ => PiLp.volume_preserving_toLp _
  have ee (x i) : e x i = WithLp.toLp 2 (x i) := rfl
  rw [partitionFunction, ← this.setIntegral_preimage_emb e.measurableEmbedding]
  --> ⊢ ∫ (x : Cfg N) in ⇑e ⁻¹' _root_.box N ↑n, rexp (-potential (e x) / 1) ∂volume = …
  congr 1
  --> ⊢ volume.restrict (⇑e ⁻¹' _root_.box N ↑n) = volume.restrict (cells n N)
  · congr 1; ext x; simp only [_root_.box, cells, cell, Set.mem_univ_pi]; /-> x : Cfg N  ⊢ x ∈ ⇑e ⁻¹' {x | ∀ (i : Fin N), (x i).ofLp 0 ∈ Set.Icc 0 ↑n ∧ (x i).ofLp 1 ∈ Set.Icc 0 (√3 * ↑n)} ↔ ∀ (i : Fin N) (i_1 : Fin 2), x i i_1 ∈ Set.Icc 0 (Ls n i_1) -/ simp [ee, Ls]
  --> ⊢ (fun x => rexp (-potential (e x) / 1)) = fun x => rexp (-epot x)
  · ext x
    --> x : Cfg N  ⊢ rexp (-potential (e x) / 1) = rexp (-epot x)
    rw [potential, tri_sum _ fun _ _ => by rw [norm_sub_rev]]
    --> ⊢ rexp (-((∑ i, ∑ j, (1 - dl i j) * pair ‖e x i - e x j‖) * (1 / 2)) / 1) = rexp (-epot x)
    simp [epot, UU, pair, EuclideanSpace.norm_eq, ee, nsq]
lemma ae_ne (N) : ∀ᵐ x : Cfg N, ∀ i j, i ≠ j → 0 < nsq (x i - x j) := by
  simp only [ae_all_iff]
  --> ⊢ ∀ (i i_1 : Fin N), i ≠ i_1 → ∀ᵐ (a : Cfg N), 0 < nsq (a i - a i_1)
  intro i j h
  --> i j : Fin N;  h : i ≠ j  ⊢ ∀ᵐ (a : Cfg N), 0 < nsq (a i - a j)
  let p (i : Fin N) : Cfg N →ₗ[ℝ] ℝ := (LinearMap.proj 0 : Pt →ₗ[ℝ] ℝ).comp (LinearMap.proj i)
  have := Measure.addHaar_submodule volume (LinearMap.ker (p i - p j)) fun e => by
    --> e : (p i - p j).ker = ⊤  ⊢ False
    simpa [p, dl, h] using LinearMap.congr_fun (LinearMap.ker_eq_top.1 e) fun k _ => dl i k
  --> this : volume ↑(p i - p j).ker = 0
  filter_upwards [compl_mem_ae_iff.2 this] with x hx
  --> x : Cfg N;  hx : x ∈ (↑(p i - p j).ker)ᶜ  ⊢ 0 < nsq (x i - x j)
  have : (x i - x j) 0 ≠ 0 := hx
  unfold nsq; /-> ⊢ 0 < (x i - x j) 0 ^ 2 + (x i - x j) 1 ^ 2 -/ positivity
lemma UU_mono {N} {x : Cfg N} (h : ∀ i j, i ≠ j → 0 < nsq (x i - x j)) {u v : ℝ → ℝ} (k : ∀ s, 0 < s → u s ≤ v s) : UU u x ≤ UU v x := by
  unfold UU; gcongr (∑ i, ∑ j, ?_) * _ with i _ j
  --> i : Fin N;  a✝¹ : i ∈ univ;  j : Fin N;  a✝ : j ∈ univ
  --> ⊢ (1 - dl i j) * u (nsq (x i - x j)) ≤ (1 - dl i j) * v (nsq (x i - x j))
  by_cases e : i = j <;> simp [dl, e]
  --> e : ¬i = j  ⊢ u (nsq (x i - x j)) ≤ v (nsq (x i - x j))
  exact k _ (h i j e)
lemma Good.claim {v c d} (g : Good v c) (hv : Bd v) (h : ∀ s, 0 < s → v s ≤ 14 / √s ^ 3) (hd : d < c) : Claim d := by
  obtain ⟨K, hK, g⟩ := g
  --> K : ℝ;  hK : 2 ≤ K
  --> g : ∀ e > 0, ∀ᶠ (n : ℕ) in atTop, ZZ v K n (2 * n ^ 2) ≤ (√3 * ↑n ^ 2) ^ (2 * n ^ 2) * rexp (-(2 * ↑n ^ 2 * (c - e)))
  have he : 0 < (c - d) / 2 := by linarith
  have t := ((tendsto_exp_neg_atTop_nhds_zero.comp qq_top).const_mul 4).const_mul K
  --> t : Tendsto (fun x => K * (4 * ((fun x => rexp (-x)) ∘ qq) x)) atTop (𝓝 (K * (4 * 0)))
  simp only [mul_zero, Function.comp] at t
  --> t : Tendsto (fun x => K * (4 * rexp (-qq x))) atTop (𝓝 0)
  filter_upwards [g _ he, t.eventually (gt_mem_nhds he)] with n g t
  --> n : ℕ
  --> g : ZZ v K n (2 * n ^ 2) ≤ (√3 * ↑n ^ 2) ^ (2 * n ^ 2) * rexp (-(2 * ↑n ^ 2 * (c - (c - d) / 2)))
  --> t : K * (4 * rexp (-qq n)) < (c - d) / 2
  --> ⊢ partitionFunction (2 * n ^ 2) (↑n) 1 ≤ (√3 * ↑n ^ 2) ^ (2 * n ^ 2) * rexp (-(2 * ↑n ^ 2 * d))
  have I := (ZZ_I hv hK n (2 * n ^ 2)).mul (exp (2 * n ^ 2 * ((c - d) / 2)))
  --> I : HasI volume (fun x => rexp (2 * ↑n ^ 2 * ((c - d) / 2)) * rexp (-HH v K n x)) (rexp (2 * ↑n ^ 2 * ((c - d) / 2)) * ZZ v K n (2 * n ^ 2))
  rw [pf_eq, ← integral_indicator (cells_m ..)]
  --> ⊢ ∫ (x : Cfg (2 * n ^ 2)), (cells n (2 * n ^ 2)).indicator (fun x => rexp (-epot x)) x ∂volume ≤ …
  refine (integral_mono_of_nonneg (.of_forall (Set.indicator_nonneg fun _ _ => (exp_pos _).le)) I.i ((ae_ne _).mono fun x hx => ?_)).trans ?_
  --> x : Cfg (2 * n ^ 2);  hx : ∀ (i j : Fin (2 * n ^ 2)), i ≠ j → 0 < nsq (x i - x j)
  --> ⊢ … ≤ (fun x => rexp (2 * ↑n ^ 2 * ((c - d) / 2)) * rexp (-HH v K n x)) x
  · refine Set.indicator_apply_le' (fun m => ?_) fun _ => by positivity
    --> m : x ∈ cells n (2 * n ^ 2)
    --> ⊢ rexp (-epot x) ≤ (fun x => rexp (2 * ↑n ^ 2 * ((c - d) / 2)) * rexp (-HH v K n x)) x
    have w (i k) : w0 n k (x i k) ≤ 2 * exp (-qq n) := by
      have ⟨a, b⟩ := m i trivial k trivial
      --> a : 0 ≤ x i k;  b : x i k ≤ Ls n k
      have : aa n * DD n = qq n := by unfold aa DD; /-> ⊢ (qq n)⁻¹ ^ 2 * qq n ^ 3 = qq n -/ field_simp
      rw [two_mul (exp _), w0]; /-> ⊢ rexp (aa n * (x i k - (Ls n k + DD n))) + rexp (aa n * (-DD n - x i k)) ≤ rexp (-qq n) + rexp (-qq n) -/ gcongr <;> nlinarith [aa_pos n]
    have : WW n x ≤ 2 * n ^ 2 * (4 * exp (-qq n)) := (sum_le_sum fun i _ => sum_le_sum fun k _ => w i k).trans (by simp; /-> ⊢ 2 * ↑n ^ 2 * (2 * (2 * rexp (-qq n))) ≤ 2 * ↑n ^ 2 * (4 * rexp (-qq n)) -/ linarith)
    simp only [← exp_add, exp_le_exp, HH, epot]
    --> ⊢ -UU (fun s => 14 / √s ^ 3) x ≤ 2 * ↑n ^ 2 * ((c - d) / 2) + -(UU v x + K * WW n x)
    grw [this, UU_mono hx h, ← t.le]; /-> ⊢ -UU (fun s => 14 / √s ^ 3) x ≤ 2 * ↑n ^ 2 * (K * (4 * rexp (-qq n))) + -(UU (fun s => 14 / √s ^ 3) x + K * (2 * ↑n ^ 2 * (4 * rexp (-qq n)))) -/ linarith
  --> ⊢ ∫ (a : Cfg (2 * n ^ 2)), rexp (2 * ↑n ^ 2 * ((c - d) / 2)) * rexp (-HH v K n a) ≤ …
  · grw [I.e, g, mul_left_comm, ← exp_add]; gcongr _ * exp ?_; /-> ⊢ 2 * ↑n ^ 2 * ((c - d) / 2) + -(2 * ↑n ^ 2 * (c - (c - d) / 2)) ≤ -(2 * ↑n ^ 2 * d) -/ linarith
end
noncomputable section
open MeasureTheory Real Filter Topology Finset ProbabilityTheory
def vv (s : ℝ) := 14 / √s ^ 3
def vc (s : ℝ) := min (vv s) 14000000
lemma vv_nn (s) : 0 ≤ vv s := by unfold vv; /-> ⊢ 0 ≤ 14 / √s ^ 3 -/ positivity
lemma vc_nn (s) : 0 ≤ vc s := le_min (vv_nn s) (by simp)
@[fun_prop] lemma vv_m : Measurable vv := by unfold vv; /-> ⊢ Measurable fun s => 14 / √s ^ 3 -/ fun_prop
@[fun_prop] lemma vc_m : Measurable vc := by unfold vc; /-> ⊢ Measurable fun s => min (vv s) 14000000 -/ fun_prop
lemma vc_maj : ∃ f : Pt → ℝ, HasI volume f 179200 ∧ ∀ z, vc (nsq z) ≤ f z := by
  let g (t : ℝ) := (t + 1 / 100) ^ (-(3 / 2) : ℝ)
  have e : ∫ t, g |t| = 40 := by
    rw [integral_comp_abs, integral_Ioi_of_hasDerivAt_of_nonneg' (g := fun t => -2 * (t + 1 / 100) ^ (-(1 / 2) : ℝ)) (l := -2 * 0)]
    --> ⊢ 2 * (-2 * 0 - -2 * (0 + 1 / 100) ^ (-(1 / 2))) = 40
    · rw [zero_add, show (1 / 100 : ℝ) = (1 / 10) ^ (2 : ℝ) by norm_num, ← rpow_mul (by norm_num)]; /-> ⊢ 2 * (-2 * 0 - -2 * (1 / 10) ^ (2 * -(1 / 2))) = 40 -/ norm_num
    --> ⊢ ∀ x ∈ Set.Ici 0, HasDerivAt (fun t => -2 * (t + 1 / 100) ^ (-(1 / 2))) (g x) x
    · intro x (hx : 0 ≤ x)
      --> x : ℝ;  hx : 0 ≤ x
      exact ((((hasDerivAt_id' x).add_const _).rpow_const (.inl (by positivity))).const_mul _).congr_deriv (by norm_num [g]; /-> ⊢ 2 * (1 / 2 * (x + 1 / 100) ^ (-(3 / 2))) = (x + 1 / 100) ^ (-(3 / 2)) -/ ring)
    --> ⊢ ∀ x ∈ Set.Ioi 0, 0 ≤ g x
    · intro x (hx : 0 < x); /-> x : ℝ;  hx : 0 < x -/ positivity
    --> ⊢ Tendsto (fun t => -2 * (t + 1 / 100) ^ (-(1 / 2))) atTop (𝓝 (-2 * 0))
    · exact ((tendsto_rpow_neg_atTop (by norm_num)).comp (tendsto_atTop_add_const_right _ _ tendsto_id)).const_mul _
  have I : HasI volume (fun t => g |t|) 40 := ⟨.of_integral_ne_zero (by simp [e]), e⟩
  refine ⟨_, ((I.ten I).mul 112).cg (fun _ => rfl) (by norm_num), fun z => ?_⟩
  --> z : Pt  ⊢ vc (nsq z) ≤ 112 * (g |z 0| * g |z 1|)
  have a (k) : g √(nsq z) ≤ g |z k| := rpow_le_rpow_of_nonpos (by positivity) (by gcongr; apply abs_le_sqrt; fin_cases k <;> simp [nsq, sq_nonneg]) (by norm_num)
  refine le_trans ?_ (mul_le_mul_of_nonneg_left (mul_le_mul (a 0) (a 1) (by positivity) (by positivity)) (by simp))
  --> ⊢ vc (nsq z) ≤ 112 * (g √(nsq z) * g √(nsq z))
  have r0 := sqrt_nonneg (nsq z)
  --> r0 : 0 ≤ √(nsq z)
  simp only [g, vc, vv]; generalize √(nsq z) = r at r0
  --> r : ℝ;  r0 : 0 ≤ r
  --> ⊢ min (14 / r ^ 3) 14000000 ≤ 112 * ((r + 1 / 100) ^ (-(3 / 2)) * (r + 1 / 100) ^ (-(3 / 2)))
  rw [← rpow_add (by positivity), show (-(3 / 2) + -(3 / 2) : ℝ) = -(3 : ℕ) by norm_num, rpow_neg (by positivity), rpow_natCast]
  --> ⊢ min (14 / r ^ 3) 14000000 ≤ 112 * ((r + 1 / 100) ^ 3)⁻¹
  rcases le_total r (1 / 100) with h | h
  --> h : r ≤ 1 / 100
  · refine (min_le_right _ _).trans ?_; grw [h]; /-> ⊢ 14000000 ≤ 112 * ((1 / 100 + 1 / 100) ^ 3)⁻¹ -/ norm_num
  --> h : 1 / 100 ≤ r
  · have : 0 < r := by linarith
    refine (min_le_left _ _).trans ?_; grw [h]; apply le_of_eq; /-> ⊢ 14 / r ^ 3 = 112 * ((r + r) ^ 3)⁻¹ -/ ring
lemma cell_v (n : ℕ) : volume (cell n) = ENNReal.ofReal (√3 * n ^ 2) := by
  rw [cell, volume_pi_pi, Fin.prod_univ_two, volume_Icc, volume_Icc, sub_zero, ← ENNReal.ofReal_mul (Ls_nn ..)]
  --> ⊢ ENNReal.ofReal (Ls n 0 * (Ls n 1 - 0)) = ENNReal.ofReal (√3 * ↑n ^ 2)
  congr 1; simp [Ls]; /-> ⊢ ↑n * (√3 * ↑n) = √3 * ↑n ^ 2 -/ ring
def cm (n) := volume.restrict (cell n)
instance (n) : IsFiniteMeasure (cm n) := isFiniteMeasure_restrict.2 (by rw [cell_v]; /-> ⊢ ENNReal.ofReal (√3 * ↑n ^ 2) ≠ ⊤ -/ exact ENNReal.ofReal_ne_top)
lemma exp_int {X} [MeasurableSpace X] (μ : Measure X) [IsFiniteMeasure μ] {f : X → ℝ} (m : Measurable f) (h : ∀ x, 0 ≤ f x) : Integrable (fun x => exp (-f x)) μ :=
  (integrable_const 1).mono' m.neg.exp.aestronglyMeasurable (.of_forall fun x => by simpa using h x)
lemma lint_eq {X} [MeasurableSpace X] {μ : Measure X} {f : X → ℝ} (h : Integrable f μ) (k : ∀ x, 0 ≤ f x) : ∫⁻ x, .ofReal (f x) ∂μ = .ofReal (∫ x, f x ∂μ) :=
  (ofReal_integral_eq_lintegral_ofReal h (.of_forall k)).symm
lemma cap1 {n : ℕ} (x : Cfg (2 * n ^ 2)) (k) (f : Fin (2 * n ^ 2) → ℝ → ℝ) (hf : ∀ j, f j = vv ∨ f j = vc) :
    ∫ y, exp (-∑ j, (1 - dl k j) * f j (nsq (y - x j))) ∂cm n ≤ exp 1e-7 * ∫ y, exp (-∑ j, (1 - dl k j) * vv (nsq (y - x j))) ∂cm n := by
  obtain ⟨g, gI, hg⟩ := vc_maj
  --> g : Pt → ℝ;  gI : HasI ℙ g 179200;  hg : ∀ (z : Pt), vc (nsq z) ≤ g z
  have g0 (z) := (vc_nn _).trans (hg z)
  --> g0 : ∀ (z : Pt), 0 ≤ g z
  have G : HasI volume (fun y => ∑ j, g (y - x j)) _ := HasI.sum univ fun j _ => ⟨gI.i.comp_sub_right _, (integral_sub_right_eq_self g _).trans gI.e⟩
  --> G : HasI ℙ (fun y => ∑ j, g (y - x j)) (∑ i, 179200)
  have C (c : ℝ) : HasI (cm n) (fun _ => c) (√3 * n ^ 2 * c) := ⟨by simp, by rw [cm, setIntegral_const, Measure.real, cell_v, ENNReal.toReal_ofReal (by positivity)]; /-> c : ℝ  ⊢ (√3 * ↑n ^ 2) • c = √3 * ↑n ^ 2 * c -/ rfl⟩
  --> C : ∀ (c : ℝ), HasI (cm n) (fun x => c) (√3 * ↑n ^ 2 * c)
  have B := hasI_of (exp_int (cm n) (f := fun y => ∑ j, (1 - dl k j) * vv (nsq (y - x j))) (by fun_prop) fun y => sum_nonneg fun _ _ => mul_nonneg (dl_le ..) (vv_nn _))
  --> B : HasI (cm n) (fun x_1 => rexp (-∑ j, (1 - dl k j) * vv (nsq (x_1 - x j)))) (∫ (x_1 : Pt), rexp (-∑ j, (1 - dl k j) * vv (nsq (x_1 - x j))) ∂cm n)
  generalize ∫ y, exp (-∑ j, (1 - dl k j) * vv (nsq (y - x j))) ∂cm n = Z at B ⊢
  --> Z : ℝ;  B : HasI (cm n) (fun x_1 => rexp (-∑ j, (1 - dl k j) * vv (nsq (x_1 - x j)))) Z
  --> ⊢ ∫ (y : Pt), rexp (-∑ j, (1 - dl k j) * f j (nsq (y - x j))) ∂cm n ≤ rexp 1e-7 * Z
  have a := ((C 300001).sub (hasI_of (μ := cm n) G.i.restrict)).le (B.mul (exp 300000)) fun y => by
    --> y : Pt  ⊢ 300001 - ∑ j, g (y - x j) ≤ rexp 300000 * rexp (-∑ j, (1 - dl k j) * vv (nsq (y - x j)))
    rcases le_total 300001 (∑ j, g (y - x j)) with h | h
    --> h : 300001 ≤ ∑ j, g (y - x j)
    · exact (sub_nonpos.2 h).trans (by positivity)
    --> h : ∑ j, g (y - x j) ≤ 300001
    have : ∑ j, (1 - dl k j) * vv (nsq (y - x j)) ≤ ∑ j, g (y - x j) := sum_le_sum fun j hj => by
      --> j : Fin (2 * n ^ 2);  hj : j ∈ univ  ⊢ (1 - dl k j) * vv (nsq (y - x j)) ≤ g (y - x j)
      refine (mul_le_of_le_one_left (vv_nn _) (sub_le_self _ (by unfold dl; positivity))).trans ((min_le_iff.1 (hg _)).resolve_right fun _ => ?_)
      --> x✝ : 14000000 ≤ g (y - x j)  ⊢ False
      linarith [single_le_sum (fun j _ => g0 (y - x j)) hj]
    rw [← exp_add]; refine le_trans ?_ (add_one_le_exp _); /-> ⊢ 300001 - ∑ j, g (y - x j) ≤ 300000 + -∑ j, (1 - dl k j) * vv (nsq (y - x j)) + 1 -/ linarith
  --> a : √3 * ↑n ^ 2 * 300001 - ∫ (x_1 : Pt), ∑ j, g (x_1 - x j) ∂cm n ≤ rexp 300000 * Z
  have b : ∫ y, ∑ j, g (y - x j) ∂cm n ≤ _ := (setIntegral_le_integral G.i (.of_forall fun _ => sum_nonneg fun _ _ => g0 _)).trans G.e.le
  --> b : ∫ (y : Pt), ∑ j, g (y - x j) ∂cm n ≤ ∑ i, 179200
  simp at b
  --> b : ∫ (y : Pt), ∑ j, g (y - x j) ∂cm n ≤ 2 * ↑n ^ 2 * 179200
  have s3 : 1.5 ≤ √3 := le_sqrt_of_sq_le (by norm_num)
  have c : √3 * n ^ 2 ≤ exp 300000 * Z := by nlinarith [sq_nonneg (n : ℝ)]
  have Z0 : 0 ≤ Z := B.e ▸ integral_nonneg fun _ => (exp_pos _).le
  have I := B.add (C (exp (-14000000)))
  --> I : HasI (cm n) (fun x_1 => rexp (-∑ j, (1 - dl k j) * vv (nsq (x_1 - x j))) + rexp (-14000000)) (Z + √3 * ↑n ^ 2 * rexp (-14000000))
  refine (integral_mono_of_nonneg (.of_forall fun _ => (exp_pos _).le) I.i (.of_forall fun y => ?_)).trans (I.e.le.trans ?_)
  --> y : Pt
  --> ⊢ (fun x_1 => rexp (-∑ j, (1 - dl k j) * f j (nsq (x_1 - x j)))) y ≤ (fun x_1 => rexp (-∑ j, (1 - dl k j) * vv (nsq (x_1 - x j))) + rexp (-14000000)) y
  · by_cases h : ∀ j, (1 - dl k j) * f j (nsq (y - x j)) = (1 - dl k j) * vv (nsq (y - x j))
    --> h : ∀ (j : Fin (2 * n ^ 2)), (1 - dl k j) * f j (nsq (y - x j)) = (1 - dl k j) * vv (nsq (y - x j))
    · simp only [h]; /-> ⊢ rexp (-∑ x_1, (1 - dl k x_1) * vv (nsq (y - x x_1))) ≤ rexp (-∑ x_1, (1 - dl k x_1) * vv (nsq (y - x x_1))) + rexp (-14000000) -/ exact le_add_of_nonneg_right (exp_pos _).le
    --> h : ¬∀ (j : Fin (2 * n ^ 2)), (1 - dl k j) * f j (nsq (y - x j)) = (1 - dl k j) * vv (nsq (y - x j))
    obtain ⟨j, h⟩ := not_forall.1 h
    --> j : Fin (2 * n ^ 2);  h : ¬(1 - dl k j) * f j (nsq (y - x j)) = (1 - dl k j) * vv (nsq (y - x j))
    refine le_add_of_nonneg_of_le (exp_pos _).le (exp_le_exp.2 (neg_le_neg (le_trans ?_ (single_le_sum (fun j _ => mul_nonneg (dl_le ..) ?_) (mem_univ j)))))
    --> ⊢ 14000000 ≤ (1 - dl k j) * f j (nsq (y - x j))
    · have : dl k j = 0 := if_neg fun e => by simp [dl, e] at h
      rcases hf j with e | e <;> simp [e, this, vc] at h ⊢
      --> e : f j = vc;  h : 14000000 < vv (nsq (y - x j))  ⊢ 14000000 ≤ vv (nsq (y - x j))
      exact h.le
    --> h : ¬(1 - dl k j✝) * f j✝ (nsq (y - x j✝)) = (1 - dl k j✝) * vv (nsq (y - x j✝));  x✝ : j ∈ univ
    --> ⊢ 0 ≤ f j (nsq (y - x j))
    · rcases hf j with e | e <;> simp [e, vv_nn, vc_nn]
  --> ⊢ Z + √3 * ↑n ^ 2 * rexp (-14000000) ≤ rexp 1e-7 * Z
  · have : exp 300000 * exp (-14000000) ≤ 1e-7 := by
      rw [← exp_add, show (300000 + -14000000 : ℝ) = -13700000 by norm_num, exp_neg]; grw [← add_one_le_exp]; /-> ⊢ (13700000 + 1)⁻¹ ≤ 1e-7 -/ norm_num
    grw [c, mul_right_comm, this, ← add_one_le_exp]; /-> ⊢ Z + 1e-7 * Z ≤ (1e-7 + 1) * Z -/ linarith
def HY {N} (s : Finset (Fin N)) (x : Cfg N) := (∑ i, ∑ j, (1 - dl i j) * (if i ∈ s ∨ j ∈ s then vv else vc) (nsq (x i - x j))) * (1 / 2)
lemma HY_m {N} (s : Finset (Fin N)) : Measurable (HY s) :=
  (Finset.measurable_sum _ fun i _ => Finset.measurable_sum _ fun j _ => by split_ifs <;> fun_prop).mul_const _
lemma HY_nn {N} (s : Finset (Fin N)) (x) : 0 ≤ HY s x :=
  mul_nonneg (sum_nonneg fun _ _ => sum_nonneg fun _ _ => mul_nonneg (dl_le ..) (by split_ifs <;> simp [vv_nn, vc_nn])) (by simp)
lemma HY_e {N} : HY (N := N) ∅ = UU vc := by ext x; /-> x : Cfg N  ⊢ HY ∅ x = UU vc x -/ simp [HY, UU]
lemma cm_pi (n N) : volume.restrict (cells n N) = Measure.pi fun _ => cm n := Measure.restrict_pi_pi _ _
lemma cap2 (n : ℕ) (s : Finset (Fin (2 * n ^ 2))) : ∫ x in cells n (2 * n ^ 2), exp (-HY ∅ x) ≤ exp 1e-7 ^ #s * ∫ x in cells n _, exp (-HY s x) := by
  induction s using Finset.induction with
  --> ⊢ … ≤ rexp 1e-7 ^ #∅ * ∫ (x : Cfg (2 * n ^ 2)) in cells n (2 * n ^ 2), rexp (-HY ∅ x)
  | empty => simp
  | insert k s hk ih =>
    --> k : Fin (2 * n ^ 2);  hk : k ∉ s
    --> ih : ∫ (x : Cfg (2 * n ^ 2)) in cells n (2 * n ^ 2), rexp (-HY ∅ x) ≤ rexp 1e-7 ^ #s * ∫ (x : Cfg (2 * n ^ 2)) in cells n (2 * n ^ 2), rexp (-HY s x)
    --> ⊢ … ≤ rexp 1e-7 ^ #(insert k s) * ∫ (x : Cfg (2 * n ^ 2)) in cells n (2 * n ^ 2), rexp (-HY (insert k s) x)
    grw [ih, card_insert_of_notMem hk, pow_succ (exp _), mul_assoc]
    --> ⊢ rexp 1e-7 ^ #s * ∫ (x : Cfg (2 * n ^ 2)) in cells n (2 * n ^ 2), rexp (-HY s x) ≤ rexp 1e-7 ^ #s * (rexp 1e-7 * …)
    refine mul_le_mul_of_nonneg_left ?_ (by positivity)
    --> ⊢ … ≤ rexp 1e-7 * …
    have I (s : Finset (Fin (2 * n ^ 2))) := exp_int (Measure.pi fun _ => cm n) (HY_m s) (HY_nn s)
    --> I : ∀ (s : Finset (Fin (2 * n ^ 2))), Integrable (fun x => rexp (-HY s x)) (Measure.pi fun x => cm n)
    rw [cm_pi, ← integral_const_mul, ← ENNReal.ofReal_le_ofReal_iff (by positivity), ← lint_eq (I _) fun _ => by positivity, ← lint_eq ((I _).const_mul _) fun _ => by positivity]
    --> ⊢ (∫⁻ (x : Fin (2 * n ^ 2) → Pt), ENNReal.ofReal (rexp (-HY s x)) ∂Measure.pi fun x => cm n) ≤ ∫⁻ (x : Fin (2 * n ^ 2) → Pt), ENNReal.ofReal (rexp 1e-7 * rexp (-HY (insert k s) x)) ∂Measure.pi fun x => cm n
    refine lintegral_le_of_lmarginal_le {k} (HY_m _).neg.exp.ennreal_ofReal ((HY_m _).neg.exp.const_mul _).ennreal_ofReal fun x => ?_
    --> x : Fin (2 * n ^ 2) → Pt
    --> ⊢ (∫⋯∫⁻_{k}, fun x => ENNReal.ofReal (rexp (-HY s x)) ∂fun x => cm n) x ≤ (∫⋯∫⁻_{k}, fun x => … ∂fun x => cm n) x
    have J (s) := exp_int (cm n) (f := fun y => HY s (Function.update x k y)) ((HY_m s).comp (measurable_update x)) fun _ => HY_nn ..
    --> J : ∀ (s : Finset (Fin (2 * n ^ 2))), Integrable (fun x_1 => rexp (-HY s (Function.update x k x_1))) (cm n)
    simp only [lmarginal_singleton]
    --> ⊢ ∫⁻ (xᵢ : Pt), ENNReal.ofReal (rexp (-HY s (Function.update x k xᵢ))) ∂cm n ≤ ∫⁻ (xᵢ : Pt), ENNReal.ofReal (rexp 1e-7 * rexp (-HY (insert k s) (Function.update x k xᵢ))) ∂cm n
    rw [lint_eq (J _) fun _ => by positivity, lint_eq ((J _).const_mul _) fun _ => by positivity]
    --> ⊢ ENNReal.ofReal (∫ (x_1 : Pt), rexp (-HY s (Function.update x k x_1)) ∂cm n) ≤ ENNReal.ofReal (∫ (x_1 : Pt), rexp 1e-7 * rexp (-HY (insert k s) (Function.update x k x_1)) ∂cm n)
    apply ENNReal.ofReal_le_ofReal
    --> ⊢ ∫ (x_1 : Pt), … ∂cm n ≤ ∫ (x_1 : Pt), … ∂cm n
    let R (i j) := if i = k ∨ j = k then 0 else (1 - dl i j) * (if i ∈ s ∨ j ∈ s then vv else vc) (nsq (x i - x j))
    have e (t : Finset _) (h : ∀ i ≠ k, i ∈ t ↔ i ∈ s) (y) : HY t (Function.update x k y) = (∑ i, ∑ j, R i j) / 2 + ∑ j, (1 - dl k j) * (if k ∈ t ∨ j ∈ t then vv else vc) (nsq (y - x j)) := by
      let Q (j) := (1 - dl k j) * (if k ∈ t ∨ j ∈ t then vv else vc) (nsq (y - x j))
      trans (∑ i, ∑ j, (R i j + dl i k * Q j + dl j k * Q i)) * (1 / 2)
      --> ⊢ HY t (Function.update x k y) = (∑ i, ∑ j, (R i j + dl i k * Q j + dl j k * Q i)) * (1 / 2)
      · unfold HY; congr 2 with i; congr 1 with j
        --> i j : Fin (2 * n ^ 2)
        --> ⊢ (1 - dl i j) * (if i ∈ t ∨ j ∈ t then vv else vc) (nsq (Function.update x k y i - Function.update x k y j)) = R i j + dl i k * Q j + dl j k * Q i
        by_cases a : i = k <;> by_cases b : j = k <;> simp [R, Q, dl, a, b, h, eq_comm (a := k), nsq_comm y, or_comm]
      --> ⊢ (∑ i, ∑ j, (R i j + dl i k * Q j + dl j k * Q i)) * (1 / 2) = …
      · simp only [sum_add_distrib, ← mul_sum, sum_dl]; simp only [Q]; /-> ⊢ (∑ x, ∑ x_1, R x x_1 + ∑ x_1, (1 - dl k x_1) * (if k ∈ t ∨ x_1 ∈ t then vv else vc) (nsq (y - x x_1)) + ∑ x_1, (1 - dl k x_1) * (if k ∈ t ∨ x_1 ∈ t then vv else vc) (nsq (y - x x_1))) * (1 / 2) = (∑ x, ∑ x_1, R x x_1) / 2 + ∑ x_1, (1 - dl k x_1) * (if k ∈ t ∨ x_1 ∈ t then vv else vc) (nsq (y - x x_1)) -/ ring
    simp only [e s (by simp), e (insert k s) (by simp +contextual), neg_add, exp_add, integral_const_mul, mem_insert_self, true_or, if_true]
    --> ⊢ rexp (-((∑ i, ∑ j, R i j) / 2)) * ∫ (a : Pt), rexp (-∑ j, (1 - dl k j) * (if k ∈ s ∨ j ∈ s then vv else vc) (nsq (a - x j))) ∂cm n ≤ rexp 1e-7 * (rexp (-((∑ i, ∑ j, R i j) / 2)) * ∫ (a : Pt), rexp (-∑ x_1, (1 - dl k x_1) * vv (nsq (a - x x_1))) ∂cm n)
    rw [mul_left_comm]
    --> ⊢ … ≤ rexp (-((∑ i, ∑ j, R i j) / 2)) * (rexp 1e-7 * …)
    exact mul_le_mul_of_nonneg_left (cap1 x k _ fun j => ite_eq_or_eq ..) (exp_pos _).le

abbrev gam (ι : Type) [Fintype ι] : Measure (ι → ℝ) := Measure.pi fun _ => gaussianReal 0 1
variable {ι κ : Type} [Fintype ι] [Fintype κ]
def dot (a w : ι → ℝ) := ∑ i, a i * w i
@[fun_prop] lemma dot_c (a : ι → ℝ) : Continuous (dot a) := by unfold dot; /-> ⊢ Continuous fun w => ∑ i, a i * w i -/ fun_prop
lemma exp_I (a : ι → ℝ) (t : ℝ) : HasI (gam ι) (fun w => exp (t * dot a w)) (exp (t ^ 2 / 2 * dot a a)) := by
  simp only [dot, mul_sum, exp_sum, ← mul_assoc]
  --> ⊢ HasI (gam ι) (fun w => ∏ x, rexp (t * a x * w x)) (∏ x, rexp (t ^ 2 / 2 * a x * a x))
  exact HasI.pi (f := fun i w => exp (t * a i * w)) fun i => ⟨integrable_exp_mul_gaussianReal _, (congrFun mgf_fun_id_gaussianReal _).trans (by simp; /-> i : ι  ⊢ (t * a i) ^ 2 / 2 = t ^ 2 / 2 * a i * a i -/ ring)⟩
lemma pow_I (i : ι) (k : ℕ) : HasI (gam ι) (fun w => w i ^ k) (∫ x, x ^ k ∂gaussianReal 0 1) := by
  have : Integrable (fun x : ℝ => x ^ k) (gaussianReal 0 1) := integrable_pow_of_integrable_exp_mul one_ne_zero (integrable_exp_mul_gaussianReal _) (integrable_exp_mul_gaussianReal _) k
  exact ⟨integrable_comp_eval (μ := fun _ : ι => gaussianReal 0 1) this, integral_comp_eval (μ := fun _ : ι => gaussianReal 0 1) this.1⟩
lemma dot_I (a : ι → ℝ) : HasI (gam ι) (dot a) 0 := (HasI.sum univ fun i _ => (pow_I i 1).mul (a i)).cg (by simp [dot]) (by simp)
lemma ch_I (a : ι → ℝ) (h : dot a a ≤ 1) : ∃ F, HasI (gam ι) F 4 ∧ ∀ w, exp |dot a w| ≤ F w := by
  refine ⟨_, (((exp_I a 1).add (exp_I a (-1))).add (.const (4 - 2 * exp (1 / 2 * dot a a)))).cg (fun _ => rfl) (by ring_nf), fun w => ?_⟩
  --> w : ι → ℝ
  --> ⊢ rexp |dot a w| ≤ rexp (1 * dot a w) + rexp (-1 * dot a w) + (4 - 2 * rexp (1 / 2 * dot a a))
  have : exp (1 / 2 * dot a a) ≤ 2 := by rw [← le_log_iff_exp_le (by simp)]; /-> ⊢ 1 / 2 * dot a a ≤ log 2 -/ linarith [log_two_gt_d9]
  simp only [one_mul, neg_mul]
  --> ⊢ rexp |dot a w| ≤ rexp (dot a w) + rexp (-dot a w) + (4 - 2 * rexp (1 / 2 * dot a a))
  rcases abs_choice (dot a w) with e | e <;> rw [e] <;> linarith [exp_pos (dot a w), exp_pos (-dot a w)]
lemma chf (a b : ι → ℝ) (L : StrongDual ℝ (ℝ × ℝ)) : charFunDual ((gam ι).map fun w => (dot a w, dot b w)) L =
    Complex.exp ((-1 / 2 * (L (1, 0) ^ 2 * dot a a + 2 * L (1, 0) * L (0, 1) * dot a b + L (0, 1) ^ 2 * dot b b) : ℝ)) := by
  have e (x y) : L (x, y) = x * L (1, 0) + y * L (0, 1) := by simp only [← smul_eq_mul, ← map_smul, ← map_add]; /-> ⊢ L (x, y) = L (x • (1, 0) + y • (0, 1)) -/ simp
  generalize L (1, 0) = p at *; generalize L (0, 1) = q at *
  --> p q : ℝ;  e : ∀ (x y : ℝ), L (x, y) = x * p + y * q
  --> ⊢ … = Complex.exp ↑(-1 / 2 * (p ^ 2 * dot a a + 2 * p * q * dot a b + q ^ 2 * dot b b))
  rw [charFunDual_apply, integral_map (by fun_prop) (by fun_prop)]
  --> ⊢ ∫ (x : ι → ℝ), Complex.exp (↑(L (dot a x, dot b x)) * Complex.I) ∂gam ι = …
  trans ∏ i, charFun (gaussianReal 0 1) (p * a i + q * b i)
  --> ⊢ … = ∏ i, charFun (gaussianReal 0 1) (p * a i + q * b i)
  · simp only [charFun_apply_real]
    --> ⊢ … = ∏ x, ∫ (x_1 : ℝ), Complex.exp (↑(p * a x + q * b x) * ↑x_1 * Complex.I) ∂gaussianReal 0 1
    rw [← integral_fintype_prod_eq_prod]
    --> ⊢ … = ∫ (x : ι → ℝ), ∏ i, Complex.exp (↑(p * a i + q * b i) * ↑(x i) * Complex.I) ∂Measure.pi fun x => gaussianReal 0 1
    simp only [← Complex.exp_sum, e, dot, sum_mul, ← sum_add_distrib, Complex.ofReal_sum]
    --> ⊢ ∫ (x : ι → ℝ), Complex.exp (∑ i, ↑(a i * x i * p + b i * x i * q) * Complex.I) ∂gam ι = ∫ (x : ι → ℝ), Complex.exp (∑ x_1, ↑(p * a x_1 + q * b x_1) * ↑(x x_1) * Complex.I) ∂…
    congr 1 with w; congr 2 with i; push_cast; /-> w : ι → ℝ;  i : ι  ⊢ (↑(a i) * ↑(w i) * ↑p + ↑(b i) * ↑(w i) * ↑q) * Complex.I = (↑p * ↑(a i) + ↑q * ↑(b i)) * ↑(w i) * Complex.I -/ ring
  --> ⊢ ∏ i, charFun (gaussianReal 0 1) (p * a i + q * b i) = …
  · simp only [charFun_gaussianReal, ← Complex.exp_sum, dot, mul_sum, ← sum_add_distrib, Complex.ofReal_sum]
    --> ⊢ Complex.exp (∑ x, (↑(p * a x + q * b x) * ↑0 * Complex.I - ↑↑1 * ↑(p * a x + q * b x) ^ 2 / 2)) = Complex.exp (∑ i, ↑(-1 / 2 * (p ^ 2 * (a i * a i) + 2 * p * q * (a i * b i) + q ^ 2 * (b i * b i))))
    congr 2 with i; push_cast; /-> i : ι  ⊢ (↑p * ↑(a i) + ↑q * ↑(b i)) * 0 * Complex.I - 1 * (↑p * ↑(a i) + ↑q * ↑(b i)) ^ 2 / 2 = -1 / 2 * (↑p ^ 2 * (↑(a i) * ↑(a i)) + 2 * ↑p * ↑q * (↑(a i) * ↑(b i)) + ↑q ^ 2 * (↑(b i) * ↑(b i))) -/ ring
lemma gs1 {t : ℝ} (ht : 0 ≤ t) (x s : ℝ) : HasI (gaussianReal 0 1) (fun w => exp (-t * (x + s * w) ^ 2)) (exp (-t * x ^ 2 / (1 + 2 * t * s ^ 2)) / √(1 + 2 * t * s ^ 2)) := by
  refine (fun e => ⟨.of_integral_ne_zero (ne_of_eq_of_ne e (by positivity)), e⟩ : _ = exp (-t * x ^ 2 / (1 + 2 * t * s ^ 2)) / √(1 + 2 * t * s ^ 2) → _) ?_
  --> ⊢ ∫ (a : ℝ), rexp (-t * (x + s * a) ^ 2) ∂gaussianReal 0 1 = … / √(1 + 2 * t * s ^ 2)
  rw [integral_gaussianReal_eq_integral_smul one_ne_zero]
  --> ⊢ ∫ (x_1 : ℝ), gaussianPDFReal 0 1 x_1 • rexp (-t * (x + s * x_1) ^ 2) = …
  trans ∫ w : ℝ, (√(2 * π))⁻¹ * (exp (-t * x ^ 2 / (1 + 2 * t * s ^ 2)) * exp (-((1 + 2 * t * s ^ 2) / 2) * (w + 2 * t * s * x / (1 + 2 * t * s ^ 2)) ^ 2))
  --> ⊢ … = ∫ (w : ℝ), (√(2 * π))⁻¹ * (… * rexp (-((1 + 2 * t * s ^ 2) / 2) * (w + 2 * t * s * x / (1 + 2 * t * s ^ 2)) ^ 2))
  · congr 1 with w
    --> w : ℝ  ⊢ gaussianPDFReal 0 1 w • rexp (-t * (x + s * w) ^ 2) = …
    simp only [gaussianPDFReal, NNReal.coe_one, mul_one, smul_eq_mul]
    --> ⊢ (√(2 * π))⁻¹ * rexp (-(w - 0) ^ 2 / 2) * rexp (-t * (x + s * w) ^ 2) = …
    rw [mul_assoc, ← exp_add, ← exp_add]; congr 2; field_simp; /-> ⊢ (-(w - 0) ^ 2 + -(2 * t * (x + w * s) ^ 2)) * (1 + 2 * t * s ^ 2) = -(2 * t * x ^ 2) + -(w * (1 + 2 * t * s ^ 2) + 2 * t * x * s) ^ 2 -/ ring
  --> ⊢ ∫ (w : ℝ), (√(2 * π))⁻¹ * (… * rexp (-((1 + 2 * t * s ^ 2) / 2) * (w + 2 * t * s * x / (1 + 2 * t * s ^ 2)) ^ 2)) = rexp (-t * x ^ 2 / (1 + 2 * t * s ^ 2)) / √(1 + 2 * t * s ^ 2)
  · rw [integral_const_mul, integral_const_mul, integral_add_right_eq_self (fun w : ℝ => exp (-((1 + 2 * t * s ^ 2) / 2) * w ^ 2)), integral_gaussian, div_div_eq_mul_div, sqrt_div (by positivity), mul_comm π]
    --> ⊢ (√(2 * π))⁻¹ * (… * (√(2 * π) / √(1 + 2 * t * s ^ 2))) = …
    field_simp
def GE2 (t x y p q r : ℝ) := exp (-t * (x * x + y * y + 2 * t * (r * x * x - 2 * q * x * y + p * y * y)) / (1 + 2 * t * (p + r + 2 * t * (p * r - q * q)))) / √(1 + 2 * t * (p + r + 2 * t * (p * r - q * q)))
lemma dot_nn (a b : ι → ℝ) (c s : ℝ) : 0 ≤ c ^ 2 * dot a a + 2 * c * s * dot a b + s ^ 2 * dot b b := by
  simp only [dot, mul_sum, ← sum_add_distrib]
  --> ⊢ 0 ≤ ∑ x, (c ^ 2 * (a x * a x) + 2 * c * s * (a x * b x) + s ^ 2 * (b x * b x))
  exact sum_nonneg fun i _ => by linarith [sq_nonneg (c * a i + s * b i)]
lemma diag2 (a b : ι → ℝ) : ∃ c s u v : ℝ, c ^ 2 + s ^ 2 = 1 ∧ dot a a = c ^ 2 * u ^ 2 + s ^ 2 * v ^ 2 ∧ dot a b = c * s * (u ^ 2 - v ^ 2) ∧ dot b b = s ^ 2 * u ^ 2 + c ^ 2 * v ^ 2 := by
  obtain ⟨c, s, h, k⟩ : ∃ c s : ℝ, c ^ 2 + s ^ 2 = 1 ∧ (c ^ 2 - s ^ 2) * dot a b = c * s * (dot a a - dot b b) := by
    let z : ℂ := ⟨dot a a - dot b b, 2 * dot a b⟩
    have h : _ = dot a a - dot b b := Complex.norm_mul_cos_arg z
    --> h : ‖z‖ * cos z.arg = dot a a - dot b b
    have k : _ = 2 * dot a b := Complex.norm_mul_sin_arg z
    --> k : ‖z‖ * sin z.arg = 2 * dot a b
    rw [← mul_div_cancel₀ z.arg two_ne_zero] at h k
    --> h : ‖z‖ * cos (2 * (z.arg / 2)) = dot a a - dot b b;  k : ‖z‖ * sin (2 * (z.arg / 2)) = 2 * dot a b
    rw [cos_two_mul'] at h; rw [sin_two_mul] at k
    --> h : ‖z‖ * (cos (z.arg / 2) ^ 2 - sin (z.arg / 2) ^ 2) = dot a a - dot b b
    --> k : ‖z‖ * (2 * sin (z.arg / 2) * cos (z.arg / 2)) = 2 * dot a b
    exact ⟨_, _, cos_sq_add_sin_sq (z.arg / 2), by grind⟩
  have ex {x : ℝ} (h : 0 ≤ x) : ∃ u, u ^ 2 = x := ⟨_, sq_sqrt h⟩
  obtain ⟨u, hu⟩ := ex (dot_nn a b c s); obtain ⟨v, hv⟩ := ex (dot_nn a b (-s) c)
  --> u : ℝ;  hu : u ^ 2 = c ^ 2 * dot a a + 2 * c * s * dot a b + s ^ 2 * dot b b;  v : ℝ
  --> hv : v ^ 2 = (-s) ^ 2 * dot a a + 2 * -s * c * dot a b + c ^ 2 * dot b b
  refine ⟨c, s, u, v, h, ?_, ?_, ?_⟩ <;> rw [hu, hv] <;> clear hu hv ex <;> grind
lemma gs2 {t : ℝ} (ht : 0 ≤ t) (x y : ℝ) (a b : ι → ℝ) : HasI (gam ι) (fun w => exp (-t * ((x + dot a w) ^ 2 + (y + dot b w) ^ 2))) (GE2 t x y (dot a a) (dot a b) (dot b b)) := by
  refine ⟨by simp only [neg_mul]; exact exp_int _ (by fun_prop) fun _ => by positivity, ?_⟩
  --> ⊢ ∫ (x_1 : ι → ℝ), rexp (-t * ((x + dot a x_1) ^ 2 + (y + dot b x_1) ^ 2)) ∂gam ι = GE2 t x y (dot a a) (dot a b) (dot b b)
  obtain ⟨c, s, u, v, h, p, q, r⟩ := diag2 a b
  --> c s u v : ℝ;  h : c ^ 2 + s ^ 2 = 1;  p : dot a a = c ^ 2 * u ^ 2 + s ^ 2 * v ^ 2
  --> q : dot a b = c * s * (u ^ 2 - v ^ 2);  r : dot b b = s ^ 2 * u ^ 2 + c ^ 2 * v ^ 2
  have : ((gam ι).map fun w => (dot a w, dot b w)) = (gam (Fin 2)).map fun w => (dot ![c * u, -s * v] w, dot ![s * u, c * v] w) :=
    Measure.ext_of_charFunDual (funext fun L => by rw [chf, chf, p, q, r]; congr 3; simp [dot]; /-> L : StrongDual ℝ (ℝ × ℝ)  ⊢ L (1, 0) ^ 2 * (c ^ 2 * u ^ 2 + s ^ 2 * v ^ 2) + 2 * L (1, 0) * L (0, 1) * (c * s * (u ^ 2 - v ^ 2)) + L (0, 1) ^ 2 * (s ^ 2 * u ^ 2 + c ^ 2 * v ^ 2) = L (1, 0) ^ 2 * (c * u * (c * u) + s * v * (s * v)) + 2 * L (1, 0) * L (0, 1) * (c * u * (s * u) + -(s * v * (c * v))) + L (0, 1) ^ 2 * (s * u * (s * u) + c * v * (c * v)) -/ ring)
  have e := congrArg (fun μ => ∫ z : ℝ × ℝ, exp (-t * ((x + z.1) ^ 2 + (y + z.2) ^ 2)) ∂μ) this
  --> e : ∫ (z : ℝ × ℝ), rexp (-t * ((x + z.1) ^ 2 + (y + z.2) ^ 2)) ∂Measure.map (fun w => (dot a w, dot b w)) (gam ι) = ∫ (z : ℝ × ℝ), rexp (-t * ((x + z.1) ^ 2 + (y + z.2) ^ 2)) ∂Measure.map (fun w => (dot ![c * u, -s * v] w, dot ![s * u, c * v] w)) (gam (Fin 2))
  beta_reduce at e
  rw [integral_map (by fun_prop) (by fun_prop), integral_map (by fun_prop) (by fun_prop)] at e
  --> e : ∫ (x_1 : ι → ℝ), rexp (-t * ((x + (dot a x_1, dot b x_1).1) ^ 2 + (y + (dot a x_1, dot b x_1).2) ^ 2)) ∂gam ι = ∫ (x_1 : Fin (Nat.succ 0).succ → ℝ), rexp (-t * ((x + (dot ![c * u, -s * v] x_1, dot ![s * u, c * v] x_1).1) ^ 2 + (y + (dot ![c * u, -s * v] x_1, dot ![s * u, c * v] x_1).2) ^ 2)) ∂gam (Fin 2)
  refine e.trans ((HasI.pi fun k => gs1 ht (![c * x + s * y, c * y - s * x] k) (![u, v] k)).cg (fun w => ?_) ?_).e <;> clear e this <;> simp only [Fin.prod_univ_two, Matrix.cons_val_zero, Matrix.cons_val_one]
  --> w : Fin (Nat.succ 0).succ → ℝ
  --> ⊢ rexp (-t * (c * x + s * y + u * w 0) ^ 2) * rexp (-t * (c * y - s * x + v * w 1) ^ 2) = rexp (-t * ((x + dot ![c * u, -s * v] w) ^ 2 + (y + dot ![s * u, c * v] w) ^ 2))
  · rw [← exp_add, ← mul_add]; congr 2; simp [dot]; clear p q r; /-> ⊢ (c * x + s * y + u * w 0) ^ 2 + (c * y - s * x + v * w 1) ^ 2 = (x + (c * u * w 0 + -(s * v * w 1))) ^ 2 + (y + (s * u * w 0 + c * v * w 1)) ^ 2 -/ grind
  --> ⊢ rexp (-t * (c * x + s * y) ^ 2 / (1 + 2 * t * u ^ 2)) / √(1 + 2 * t * u ^ 2) * (rexp (-t * (c * y - s * x) ^ 2 / (1 + 2 * t * v ^ 2)) / √(1 + 2 * t * v ^ 2)) = …
  · have e1 : 1 + 2 * t * (dot a a + dot b b + 2 * t * (dot a a * dot b b - dot a b * dot a b)) = (1 + 2 * t * u ^ 2) * (1 + 2 * t * v ^ 2) := by rw [p, q, r]; clear p q r; /-> ⊢ 1 + 2 * t * (c ^ 2 * u ^ 2 + s ^ 2 * v ^ 2 + (s ^ 2 * u ^ 2 + c ^ 2 * v ^ 2) + 2 * t * ((c ^ 2 * u ^ 2 + s ^ 2 * v ^ 2) * (s ^ 2 * u ^ 2 + c ^ 2 * v ^ 2) - c * s * (u ^ 2 - v ^ 2) * (c * s * (u ^ 2 - v ^ 2)))) = … -/ grind
    have e2 : x * x + y * y = (c ^ 2 + s ^ 2) * (x * x + y * y) := by simp [h]
    rw [GE2, e1, e2, p, q, r, div_mul_div_comm, ← exp_add, ← sqrt_mul (by positivity)]
    congr 2; field_simp; /-> ⊢ t * (-((c * x + s * y) ^ 2 * (1 + t * 2 * v ^ 2)) + -((1 + t * 2 * u ^ 2) * (c * y - x * s) ^ 2)) = -(t * ((c ^ 2 + s ^ 2) * (x ^ 2 + y ^ 2) + t * 2 * (x * (x * (s ^ 2 * u ^ 2 + c ^ 2 * v ^ 2) - c * s * y * 2 * (u ^ 2 - v ^ 2)) + y ^ 2 * (c ^ 2 * u ^ 2 + s ^ 2 * v ^ 2)))) -/ ring

def Maj (x y p q r e : ℝ) := ∀ (ι : Type) [Fintype ι] (a b : ι → ℝ), dot a a = p → dot a b = q → dot b b = r → p + r ≤ 1 →
  ∃ F, HasI (gam ι) F e ∧ ∀ w, vc ((x + dot a w) ^ 2 + (y + dot b w) ^ 2) ≤ F w
lemma maj_near {J} {c t : ℕ → ℝ} (ht : ∀ j < J, 0 ≤ t j) (h : ∀ s, 0 ≤ s → vc s ≤ ∑ j ∈ range J, c j * exp (-t j * s)) (x y p q r) :
    Maj x y p q r (∑ j ∈ range J, c j * GE2 (t j) x y p q r) := by
  rintro ι _ a b rfl rfl rfl _
  --> ι : Type;  a b : ι → ℝ;  a✝ : dot a a + dot b b ≤ 1
  --> ⊢ ∃ F, HasI (gam ι) F (∑ j ∈ range J, c j * GE2 (t j) x y (dot a a) (dot a b) (dot b b)) ∧ ∀ (w : ι → ℝ), vc ((x + dot a w) ^ 2 + (y + dot b w) ^ 2) ≤ F w
  exact ⟨_, HasI.sum _ fun j hj => (gs2 (ht j (mem_range.1 hj)) x y a b).mul _, fun w => h _ (by positivity)⟩
lemma far_pt {r t s : ℝ} (hr : 250 ≤ r) (h : r + t ≤ √s) : vc s ≤ (r ^ 5)⁻¹ * (14 * r ^ 2 - 42 * r * t + 616 * exp |t|) := by
  have r0 : 0 < r := by linarith
  rcases le_total (r / 2) (-t) with k | k
  --> k : r / 2 ≤ -t
  · refine (min_le_right _ _).trans ?_
    --> ⊢ 14000000 ≤ (r ^ 5)⁻¹ * (14 * r ^ 2 - 42 * r * t + 616 * rexp |t|)
    grw [le_inv_mul_iff₀ (by positivity), ← pow_div_factorial_le_exp _ (abs_nonneg t) 12, ← k.trans (neg_le_abs t)]
    --> ⊢ r ^ 5 * 14000000 ≤ 14 * r ^ 2 - 42 * r * t + 616 * ((r / 2) ^ 12 / ↑(Nat.factorial 12))
    have : r ^ 5 * 250 ^ 7 ≤ r ^ 5 * r ^ 7 := by gcongr
    norm_num [Nat.factorial]; /-> ⊢ r ^ 5 * 14000000 ≤ 14 * r ^ 2 - 42 * r * t + 616 * ((r / 2) ^ 12 / 479001600) -/ nlinarith [pow_pos r0 5]
  --> k : -t ≤ r / 2
  · have : 0 < r + t := by linarith
    refine (min_le_left _ _).trans ?_
    --> ⊢ vv s ≤ (r ^ 5)⁻¹ * (14 * r ^ 2 - 42 * r * t + 616 * rexp |t|)
    grw [vv, ← h, ← pow_div_factorial_le_exp _ (abs_nonneg t) 2, sq_abs, inv_mul_eq_div, div_le_div_iff₀ (by positivity) (by positivity)]
    --> ⊢ 14 * r ^ 5 ≤ (14 * r ^ 2 - 42 * r * t + 616 * (t ^ 2 / ↑(Nat.factorial 2))) * (r + t) ^ 3
    have a : 0 ≤ r + 2 * t := by linarith
    have b : 0 ≤ 16 * r ^ 2 + 26 * r * t + 11 * t ^ 2 := by nlinarith
    norm_num; /-> ⊢ 14 * r ^ 5 ≤ (14 * r ^ 2 - 42 * r * t + 616 * (t ^ 2 / 2)) * (r + t) ^ 3 -/ linarith [mul_nonneg (sq_nonneg t) (mul_nonneg a b)]
def farE (s : ℝ) := (14 * s + 2464) / √s ^ 5
lemma maj_far {x y : ℝ} (h : 250 ^ 2 ≤ x ^ 2 + y ^ 2) (p q r) : Maj x y p q r (farE (x ^ 2 + y ^ 2)) := by
  rintro ι _ a b rfl rfl rfl k
  --> ι : Type;  a b : ι → ℝ;  k : dot a a + dot b b ≤ 1
  --> ⊢ ∃ F, HasI (gam ι) F (farE (x ^ 2 + y ^ 2)) ∧ ∀ (w : ι → ℝ), vc ((x + dot a w) ^ 2 + (y + dot b w) ^ 2) ≤ F w
  obtain ⟨r, hr, e⟩ : ∃ r, 250 ≤ r ∧ r ^ 2 = x ^ 2 + y ^ 2 := ⟨_, le_sqrt_of_sq_le h, sq_sqrt (by positivity)⟩
  have r0 : 0 < r := by linarith
  rw [← e, farE, sqrt_sq r0.le]
  --> ⊢ ∃ F, HasI (gam ι) F ((14 * r ^ 2 + 2464) / r ^ 5) ∧ …
  rename' e => e'
  --> e' : r ^ 2 = x ^ 2 + y ^ 2
  obtain ⟨c, s, rfl, rfl, e⟩ : ∃ c s, x = r * c ∧ y = r * s ∧ c ^ 2 + s ^ 2 = 1 := ⟨x / r, y / r, by field_simp, by field_simp, by field_simp; /-> ⊢ x ^ 2 + y ^ 2 = r ^ 2 -/ linarith⟩
  --> ⊢ ∃ F, … ∧ ∀ (w : ι → ℝ), vc ((r * c + dot a w) ^ 2 + (r * s + dot b w) ^ 2) ≤ F w
  let d (i) := c * a i + s * b i
  have hd (w) : dot d w = c * dot a w + s * dot b w := by simp [dot, d, add_mul, sum_add_distrib, mul_sum, mul_assoc]
  have cm (a b : ι → ℝ) : dot a b = dot b a := by simp [dot, mul_comm]
  obtain ⟨F, I, hF⟩ := ch_I d (by rw [hd, cm a d, cm b d, hd, hd, cm b a]; /-> ⊢ c * (c * dot a a + s * dot a b) + s * (c * dot a b + s * dot b b) ≤ 1 -/ linear_combination k + dot_nn a b (-s) c + (dot a a + dot b b) * e)
  --> F : (ι → ℝ) → ℝ;  I : HasI (gam ι) F 4;  hF : ∀ (w : ι → ℝ), rexp |dot d w| ≤ F w
  refine ⟨_, ((((HasI.const (14 * r ^ 2)).sub ((dot_I d).mul (42 * r))).add (I.mul 616)).mul (r ^ 5)⁻¹).cg (fun _ => rfl) (by ring), fun w => ?_⟩
  --> w : ι → ℝ
  --> ⊢ vc ((r * c + dot a w) ^ 2 + (r * s + dot b w) ^ 2) ≤ (r ^ 5)⁻¹ * (14 * r ^ 2 - 42 * r * dot d w + 616 * F w)
  grw [← hF w]
  --> ⊢ … ≤ (r ^ 5)⁻¹ * (14 * r ^ 2 - 42 * r * dot d w + 616 * rexp |dot d w|)
  refine far_pt hr (le_sqrt_of_sq_le ?_)
  --> ⊢ (r + dot d w) ^ 2 ≤ (r * c + dot a w) ^ 2 + (r * s + dot b w) ^ 2
  rw [show r + dot d w = c * (r * c + dot a w) + s * (r * s + dot b w) by linear_combination hd w - r * e]
  --> ⊢ (c * (r * c + dot a w) + s * (r * s + dot b w)) ^ 2 ≤ (r * c + dot a w) ^ 2 + (r * s + dot b w) ^ 2
  generalize r * c + dot a w = X; generalize r * s + dot b w = Y
  --> X Y : ℝ  ⊢ (c * X + s * Y) ^ 2 ≤ X ^ 2 + Y ^ 2
  linear_combination sq_nonneg (s * X - c * Y) + (X ^ 2 + Y ^ 2) * e

lemma gam_I {f : (ι → ℝ) → ℝ} {Z} (h : HasI volume f Z) : HasI (gam ι) (fun w => f w * exp (∑ i, w i ^ 2 / 2)) ((√(2 * π))⁻¹ ^ Fintype.card ι * Z) := by
  have nn (w : ι → ℝ) : 0 ≤ ∏ i, gaussianPDFReal 0 1 (w i) := prod_nonneg fun _ _ => gaussianPDFReal_nonneg ..
  have e : gam ι = volume.withDensity fun w => .ofReal (∏ i, gaussianPDFReal 0 1 (w i)) := Measure.pi_eq fun s hs => by
    --> s : ι → Set ℝ;  hs : ∀ (i : ι), MeasurableSet (s i)
    --> ⊢ (ℙ.withDensity fun w => ENNReal.ofReal (∏ i, gaussianPDFReal 0 1 (w i))) (Set.univ.pi s) = ∏ i, (gaussianReal 0 1) (s i)
    have I := Integrable.fintype_prod (μ := fun i => volume.restrict (s i)) fun i => (integrable_gaussianPDFReal 0 1).restrict
    --> I : Integrable (fun x => ∏ i, gaussianPDFReal 0 1 (x i)) (Measure.pi fun i => ℙ.restrict (s i))
    rw [withDensity_apply _ (.univ_pi hs), volume_pi, Measure.restrict_pi_pi, lint_eq I nn, integral_fintype_prod_eq_prod, ENNReal.ofReal_prod_of_nonneg fun _ _ => integral_nonneg (gaussianPDFReal_nonneg _ _)]
    --> ⊢ ∏ i, ENNReal.ofReal (∫ (x : ℝ) in s i, gaussianPDFReal 0 1 x ∂ℙ) = ∏ i, (gaussianReal 0 1) (s i)
    simp [gaussianReal_apply_eq_integral]
  have k (w : ι → ℝ) : (ENNReal.ofReal (∏ i, gaussianPDFReal 0 1 (w i))).toReal • (f w * exp (∑ i, w i ^ 2 / 2)) = (√(2 * π))⁻¹ ^ Fintype.card ι * f w := by
    rw [ENNReal.toReal_ofReal (nn w), smul_eq_mul, mul_comm (f w), ← mul_assoc, exp_sum, ← prod_mul_distrib]
    --> ⊢ (∏ x, gaussianPDFReal 0 1 (w x) * rexp (w x ^ 2 / 2)) * f w = (√(2 * π))⁻¹ ^ Fintype.card ι * f w
    simp [gaussianPDFReal, mul_assoc, ← exp_add, neg_div]
  rw [e]; constructor
  --> ⊢ Integrable … (ℙ.withDensity fun w => ENNReal.ofReal (∏ i, gaussianPDFReal 0 1 (w i)))
  · rw [integrable_withDensity_iff_integrable_smul' (by fun_prop) (by simp)]; simp only [k]; /-> ⊢ Integrable (fun x => (√(2 * π))⁻¹ ^ Fintype.card ι * f x) ℙ -/ exact (h.mul _).i
  --> ⊢ (∫ (x : ι → ℝ), f x * rexp (∑ i, x i ^ 2 / 2) ∂ℙ.withDensity fun w => ENNReal.ofReal (∏ i, gaussianPDFReal 0 1 (w i))) = (√(2 * π))⁻¹ ^ Fintype.card ι * Z
  · rw [integral_withDensity_eq_integral_toReal_smul (by fun_prop) (by simp)]; simp only [k]; /-> ⊢ ∫ (x : ι → ℝ), (√(2 * π))⁻¹ ^ Fintype.card ι * f x ∂ℙ = (√(2 * π))⁻¹ ^ Fintype.card ι * Z -/ exact (h.mul _).e
lemma HasI.mp {X Y : Type} [MeasurableSpace X] [MeasurableSpace Y] {μ ν} {e : X ≃ᵐ Y} {f c} (h : HasI ν f c) (k : MeasurePreserving e μ ν) : HasI μ (fun x => f (e x)) c :=
  ⟨k.integrable_comp_of_integrable h.i, (k.integral_comp' f).trans h.e⟩
lemma lin_I [DecidableEq ι] {f : (ι → ℝ) → ℝ} {Z} (h : HasI volume f Z) (M : Matrix ι ι ℝ) (d : M.det ≠ 0) (x) : HasI volume (fun w => f (x + M.toLin' w)) (|M.det⁻¹| * Z) := by
  have e := map_matrix_volume_pi_eq_smul_volume_pi d
  --> e : Measure.map ⇑(Matrix.toLin' M) ℙ = ENNReal.ofReal |M.det⁻¹| • ℙ
  have m := M.toLin'.continuous_of_finiteDimensional.measurable
  --> m : Measurable ⇑(Matrix.toLin' M)
  have i : Integrable (fun w => f (x + w)) (volume.map M.toLin') := e ▸ (h.i.comp_add_left x).smul_measure ENNReal.ofReal_ne_top
  refine ⟨i.comp_measurable m, (integral_map m.aemeasurable i.1).symm.trans ?_⟩
  --> ⊢ ∫ (y : ι → ℝ), f (x + y) ∂Measure.map ⇑(Matrix.toLin' M) ℙ = |M.det⁻¹| * Z
  rw [e, integral_smul_measure, integral_add_left_eq_self f, h.e, ENNReal.toReal_ofReal (abs_nonneg _)]; /-> ⊢ |M.det⁻¹| • Z = |M.det⁻¹| * Z -/ rfl
lemma cov_I [DecidableEq ι] {f : (ι → ℝ) → ℝ} {Z} (h : HasI volume f Z) (m : Measurable f) (f0 : ∀ x, 0 ≤ f x) (A : ι → ι ⊕ κ → ℝ) (d : (Matrix.of fun i j => A i (.inl j)).det ≠ 0) (x : ι → ℝ) :
    HasI (gam (ι ⊕ κ)) (fun w => f (fun i => x i + dot (A i) w) * exp (∑ i, w (.inl i) ^ 2 / 2)) ((√(2 * π))⁻¹ ^ Fintype.card ι * (|(Matrix.of fun i j => A i (.inl j)).det⁻¹| * Z)) := by
  let F (w : (ι → ℝ) × (κ → ℝ)) := f (fun i => x i + ∑ j, A i (.inr j) * w.2 j + ∑ j, A i (.inl j) * w.1 j) * exp (∑ i, w.1 i ^ 2 / 2)
  have I (z) : HasI (gam ι) (fun w => F (w, z)) _ := gam_I (lin_I h _ d fun i => x i + ∑ j, A i (.inr j) * z j)
  --> I : ∀ (z : κ → ℝ), HasI (gam ι) (fun w => F (w, z)) ((√(2 * π))⁻¹ ^ Fintype.card ι * (|(Matrix.of fun i j => A i (Sum.inl j)).det⁻¹| * Z))
  have n (w) : ‖F w‖ = F w := norm_of_nonneg (mul_nonneg (f0 _) (exp_pos _).le)
  have i : Integrable F ((gam ι).prod (gam κ)) := (integrable_prod_iff' (Measurable.aestronglyMeasurable (by fun_prop))).2 ⟨.of_forall fun z => (I z).i, by simp only [n, (I _).e, integrable_const]⟩
  refine ((hasI_of i).mp (measurePreserving_sumPiEquivProdPi fun _ : ι ⊕ κ => gaussianReal 0 1)).cg (fun w => ?_) ?_
  --> w : ι ⊕ κ → ℝ  ⊢ F ((MeasurableEquiv.sumPiEquivProdPi fun x => ℝ) w) = …
  · simp only [dot, Fintype.sum_sum_type, ← add_assoc, add_right_comm _ (∑ _ : ι, _)]; /-> ⊢ … = (f fun i => x i + ∑ a₂, A i (Sum.inr a₂) * w (Sum.inr a₂) + ∑ a₁, A i (Sum.inl a₁) * w (Sum.inl a₁)) * rexp (∑ i, w (Sum.inl i) ^ 2 / 2) -/ rfl
  --> ⊢ ∫ (x : (ι → ℝ) × (κ → ℝ)), F x ∂(gam ι).prod (gam κ) = (√(2 * π))⁻¹ ^ Fintype.card ι * …
  · rw [integral_prod_symm _ i]; simp only [(I _).e]; /-> ⊢ ∫ (y : κ → ℝ), … ∂gam κ = (√(2 * π))⁻¹ ^ Fintype.card ι * (|(Matrix.of fun i j => A i (Sum.inl j)).det⁻¹| * Z) -/ simp
lemma curry_mp (N) : MeasurePreserving (MeasurableEquiv.curry (Fin N) (Fin 2) ℝ) := by
  refine MeasurePreserving.symm (MeasurableEquiv.curry (Fin N) (Fin 2) ℝ).symm ⟨MeasurableEquiv.measurable _, (Measure.pi_eq fun s hs => ?_).symm⟩
  --> s : Fin N × Fin 2 → Set ℝ;  hs : ∀ (i : Fin N × Fin 2), MeasurableSet (s i)
  --> ⊢ (Measure.map ⇑(MeasurableEquiv.curry (Fin N) (Fin 2) ℝ).symm ℙ) (Set.univ.pi s) = ∏ i, ℙ (s i)
  rw [MeasurableEquiv.map_apply]
  --> ⊢ ℙ (⇑(MeasurableEquiv.curry (Fin N) (Fin 2) ℝ).symm ⁻¹' Set.univ.pi s) = ∏ i, ℙ (s i)
  trans volume (Set.univ.pi fun i => Set.univ.pi fun a => s (i, a))
  --> ⊢ … = ℙ (Set.univ.pi fun i => Set.univ.pi fun a => s (i, a))
  · congr 1; ext x; simp only [Set.mem_preimage, Set.mem_univ_pi, Prod.forall]; /-> x : Fin N → Fin 2 → ℝ  ⊢ (∀ (a : Fin N) (b : Fin 2), … x (a, b) ∈ s (a, b)) ↔ ∀ (i : Fin N) (i_1 : Fin 2), x i i_1 ∈ s (i, i_1) -/ rfl
  --> ⊢ ℙ (Set.univ.pi fun i => Set.univ.pi fun a => s (i, a)) = ∏ i, ℙ (s i)
  · simp only [volume_pi_pi, Fintype.prod_prod_type]
lemma det_tri [D : DecidableEq ι] {S} [LinearOrder S] (k : ι → S) (h : k.Injective) (M : Matrix ι ι ℝ) (t : ∀ i j, k j < k i → M i j = 0) : M.det = ∏ i, M i i :=
  letI := LinearOrder.lift' k h
  Matrix.det_of_upperTriangular fun i j => t i j

abbrev Z3 := Z2 × Fin 2
def lat (d : Z2) : Pt := ![0.9999998 * (d.1 + d.2 / 2), 0.9999998 * (√3 / 2 * d.2)]
def site (n : ℕ) (k : Fin (2 * n ^ 2)) : Z2 := ((k.1 % n : ℕ) - (k.1 / n / 2 : ℕ), (k.1 / n : ℕ))
lemma site_inj (n) : (site n).Injective := fun i j h => by
  --> ⊢ i = j
  have ⟨a, b⟩ := Prod.mk.inj h
  --> a : ↑(↑i % n) - ↑(↑i / n / 2) = ↑(↑j % n) - ↑(↑j / n / 2);  b : ↑(↑i / n) = ↑(↑j / n)
  have b := Nat.cast_injective b
  --> b : ↑i / n = ↑j / n
  rw [b, sub_left_inj, Nat.cast_inj] at a
  --> a : ↑i % n = ↑j % n
  ext; /-> ⊢ ↑i = ↑j -/ rw [← Nat.div_add_mod i n, a, b, Nat.div_add_mod]
lemma site_in (n k) : ∀ a, 0 ≤ lat (site n k) a ∧ lat (site n k) a + 2e-7 * n ≤ Ls n a := by
  have n0 : 0 < n := Nat.pos_of_ne_zero fun h => by simpa [h] using k.2
  have a : k.1 % n + 1 ≤ n := Nat.mod_lt _ n0
  have b : k.1 / n < 2 * n := Nat.div_lt_of_lt_mul (by linarith [k.2])
  unfold site; generalize k.1 % n = i at *; generalize k.1 / n = j at *
  --> i : ℕ;  a : i + 1 ≤ n;  j : ℕ;  b : j < 2 * n
  --> ⊢ ∀ (a : Fin 2), 0 ≤ lat (↑i - ↑(j / 2), ↑j) a ∧ lat (↑i - ↑(j / 2), ↑j) a + 2e-7 * ↑n ≤ Ls n a
  have c : 2 * (j / 2) ≤ j ∧ j ≤ 2 * (j / 2) + 1 := by omega
  generalize j / 2 = l at *
  --> l : ℕ;  c : 2 * l ≤ j ∧ j ≤ 2 * l + 1
  --> ⊢ ∀ (a : Fin 2), 0 ≤ lat (↑i - ↑l, ↑j) a ∧ lat (↑i - ↑l, ↑j) a + 2e-7 * ↑n ≤ Ls n a
  rify at a b c
  --> a : ↑i + 1 ≤ ↑n;  b : ↑j < 2 * ↑n;  c : 2 * ↑l ≤ ↑j ∧ ↑j ≤ 2 * ↑l + 1
  have s : 1 ≤ √3 := by simp
  have := i.cast_nonneg (α := ℝ); have := j.cast_nonneg (α := ℝ)
  --> this✝ : 0 ≤ ↑i;  this : 0 ≤ ↑j
  simp only [Fin.forall_fin_two, lat, Ls, Matrix.cons_val_zero, Matrix.cons_val_one]; push_cast
  --> ⊢ (0 ≤ 0.9999998 * (↑i - ↑l + ↑j / 2) ∧ 0.9999998 * (↑i - ↑l + ↑j / 2) + 2e-7 * ↑n ≤ 1 * ↑n) ∧ 0 ≤ 0.9999998 * (√3 / 2 * ↑j) ∧ 0.9999998 * (√3 / 2 * ↑j) + 2e-7 * ↑n ≤ √3 * ↑n
  refine ⟨⟨?_, ?_⟩, ?_, ?_⟩ <;> nlinarith [c.1, c.2]
def psi (t : ℝ) := (exp 20 - exp (-20))⁻¹ * (2 + exp (40 * t) + exp (-40 * t))
def Psi := (exp 20 - exp (-20))⁻¹ * (2 + exp 10.4 + exp 10.4)
lemma e20 : 0 < exp 20 - exp (-20) := by simp
lemma psi_nn (t) : 0 ≤ psi t := mul_nonneg (inv_pos.2 e20).le (by positivity)
lemma psi_sum (t : ℝ) (s : Finset ℤ) : ∑ m ∈ s, exp (-psi (t - m)) ≤ 1 := by
  let L (t : ℝ) := (1 + exp (40 * t + 20))⁻¹
  have a (t) : exp (-psi t) ≤ L (t - 1) - L t := by
    have := psi_nn t
    --> this : 0 ≤ psi t
    grw [exp_neg, ← add_one_le_exp]
    --> ⊢ (psi t + 1)⁻¹ ≤ L (t - 1) - L t
    have : (exp 20 - exp (-20))⁻¹ * (2 * exp (-20) + exp (40 * t) + exp (-40 * t)) ≤ psi t := mul_le_mul_of_nonneg_left (by simp) (inv_pos.2 e20).le
    have e := e20
    --> e : 0 < rexp 20 - rexp (-20)
    grw [← this]
    --> ⊢ ((rexp 20 - rexp (-20))⁻¹ * (2 * rexp (-20) + rexp (40 * t) + rexp (-40 * t)) + 1)⁻¹ ≤ L (t - 1) - L t
    apply le_of_eq
    --> ⊢ ((rexp 20 - rexp (-20))⁻¹ * (2 * rexp (-20) + rexp (40 * t) + rexp (-40 * t)) + 1)⁻¹ = L (t - 1) - L t
    rw [inv_mul_eq_div, div_add_one e.ne', inv_div, show 2 * exp (-20) + exp (40 * t) + exp (-40 * t) + (exp 20 - exp (-20)) = exp (-20) + exp (40 * t) + exp (-40 * t) + exp 20 by ring]
    --> ⊢ (rexp 20 - rexp (-20)) / (rexp (-20) + rexp (40 * t) + rexp (-40 * t) + rexp 20) = L (t - 1) - L t
    simp only [L, show 40 * (t - 1) + 20 = 40 * t + -20 by ring]
    --> ⊢ … = (1 + rexp (40 * t + -20))⁻¹ - (1 + rexp (40 * t + 20))⁻¹
    simp only [neg_mul, exp_add, exp_neg]; field_simp; /-> ⊢ (rexp 20 ^ 2 - 1) * rexp (40 * t) * (1 + rexp 20 * rexp (40 * t)) * (rexp 20 + rexp (40 * t)) = (rexp (40 * t) * (1 + rexp 20 * rexp (40 * t)) + rexp 20 + rexp 20 ^ 2 * rexp (40 * t)) * (rexp 20 * (1 + rexp 20 * rexp (40 * t)) - (rexp 20 + rexp (40 * t))) -/ ring
  have b (m : ℤ) (k : ℕ) : ∑ j ∈ range k, exp (-psi (t - (m + j))) ≤ L (t - (m + k)) := by
    induction k with
    --> ⊢ ∑ j ∈ range 0, rexp (-psi (t - (↑m + ↑j))) ≤ L (t - (↑m + ↑0))
    | zero => rw [sum_range_zero]; /-> ⊢ 0 ≤ L (t - (↑m + ↑0)) -/ positivity
    --> ih : ∑ j ∈ range k, rexp (-psi (t - (↑m + ↑j))) ≤ L (t - (↑m + ↑k))
    --> ⊢ ∑ j ∈ range (k + 1), rexp (-psi (t - (↑m + ↑j))) ≤ L (t - (↑m + ↑(k + 1)))
    | succ k ih => grw [sum_range_succ, ih, a]; /-> ⊢ L (t - (↑m + ↑k)) + (L (t - (↑m + ↑k) - 1) - L (t - (↑m + ↑k))) ≤ L (t - (↑m + ↑(k + 1))) -/ simp [sub_sub, add_assoc]
  obtain ⟨p, hp⟩ := s.bddBelow; obtain ⟨q, hq⟩ := s.bddAbove
  --> p : ℤ;  hp : p ∈ lowerBounds ↑s;  q : ℤ;  hq : q ∈ upperBounds ↑s
  refine (sum_le_sum_of_subset_of_nonneg (t := Icc p q) (fun i hi => mem_Icc.2 ⟨hp hi, hq hi⟩) fun _ _ _ => (exp_pos _).le).trans ?_
  --> ⊢ ∑ i ∈ Icc p q, rexp (-psi (t - ↑i)) ≤ 1
  rw [Int.Icc_eq_finset_map, sum_map]
  --> ⊢ ∑ x ∈ range (q + 1 - p).toNat, rexp (-psi (t - ↑((Nat.castEmbedding.trans (addLeftEmbedding p)) x))) ≤ 1
  exact le_trans (by simp) ((b p (q + 1 - p).toNat).trans (inv_le_one_of_one_le₀ (by simp [exp_nonneg])))
def lc (a b : Fin 2) : ℝ := ![![1, -1 / √3], ![0, 2 / √3]] a b / 0.9999998
def coo (a : Fin 2) (z : Pt) := lc a 0 * z 0 + lc a 1 * z 1
def pen (z : Pt) := psi (coo 0 z) + psi (coo 1 z)
@[fun_prop] lemma pen_c : Continuous pen := by unfold pen psi coo; /-> ⊢ Continuous fun z => (rexp 20 - rexp (-20))⁻¹ * (2 + rexp (40 * (lc 0 0 * z 0 + lc 0 1 * z 1)) + rexp (-40 * (lc 0 0 * z 0 + lc 0 1 * z 1))) + (rexp 20 - rexp (-20))⁻¹ * (2 + rexp (40 * (lc 1 0 * z 0 + lc 1 1 * z 1)) + rexp (-40 * (lc 1 0 * z 0 + lc 1 1 * z 1))) -/ fun_prop
lemma pen_nn (z) : 0 ≤ pen z := add_nonneg (psi_nn _) (psi_nn _)
lemma pen_sum (z) (s : Finset Z2) : ∑ d ∈ s, exp (-pen (z - lat d)) ≤ 1 := by
  refine (sum_le_sum_of_subset_of_nonneg s.subset_product fun _ _ _ => (exp_pos _).le).trans ?_
  --> ⊢ ∑ i ∈ image Prod.fst s ×ˢ image Prod.snd s, rexp (-pen (z - lat i)) ≤ 1
  have a (d) : coo 0 (z - lat d) = coo 0 z - d.1 := by simp [coo, lc, lat]; field_simp; /-> ⊢ (z 0 * 2 - 0.9999998 * (↑d.1 * 2 + ↑d.2)) * √3 + -(2 * z 1 - 0.9999998 * ↑d.2 * √3) = 2 * (z 0 * √3 + -z 1 - 0.9999998 * ↑d.1 * √3) -/ ring
  have b (d) : coo 1 (z - lat d) = coo 1 z - d.2 := by simp [coo, lc, lat]; /-> ⊢ 2 / √3 / 0.9999998 * (z 1 - 0.9999998 * (√3 / 2 * ↑d.2)) = 2 / √3 / 0.9999998 * z 1 - ↑d.2 -/ field_simp
  simp only [pen, a, b, neg_add, exp_add, sum_product, ← sum_mul_sum]
  --> ⊢ (∑ i ∈ image Prod.fst s, rexp (-psi (coo 0 z - ↑i))) * ∑ j ∈ image Prod.snd s, rexp (-psi (coo 1 z - ↑j)) ≤ 1
  exact mul_le_one₀ (psi_sum ..) (by positivity) (psi_sum ..)
lemma perm_le {N} {g : Cfg N → ℝ} {Z} (I : HasI volume g Z) (g0 : ∀ x, 0 ≤ g x) (sy : ∀ (s : Equiv.Perm (Fin N)) x, g (fun i => x (s i)) = g x) (l : Fin N → Z2) (hl : l.Injective) (o : Pt) :
    ∃ Y, HasI volume (fun x => g x * exp (-∑ i, pen (x i - o - lat (l i)))) Y ∧ N.factorial * Y ≤ Z := by
  have i : Integrable fun x => g x * exp (-∑ i, pen (x i - o - lat (l i))) := I.i.mul_bdd (c := 1) (Continuous.aestronglyMeasurable (by fun_prop)) (.of_forall fun x => by simpa using sum_nonneg fun _ _ => pen_nn _)
  refine ⟨_, hasI_of i, le_trans (by simp [Fintype.card_perm]) ((HasI.sum univ fun (s : Equiv.Perm (Fin N)) _ => (hasI_of i).mp (volume_measurePreserving_piCongrLeft (fun _ => Pt) s).symm).le I fun x => ?_)⟩
  --> x : Fin N → Pt
  --> ⊢ ∑ i, g ((MeasurableEquiv.piCongrLeft (fun x => Pt) i).symm x) * rexp (-∑ i_1, pen ((MeasurableEquiv.piCongrLeft (fun x => Pt) i).symm x i_1 - o - lat (l i_1))) ≤ g x
  change ∑ s : Equiv.Perm (Fin N), g (fun i => x (s i)) * exp (-∑ i, pen (x (s i) - o - lat (l i))) ≤ _
  --> ⊢ ∑ s, (g fun i => x (s i)) * rexp (-∑ i, pen (x (s i) - o - lat (l i))) ≤ g x
  simp only [sy, ← mul_sum, ← sum_neg_distrib, exp_sum]
  --> ⊢ g x * ∑ i, ∏ x_1, rexp (-pen (x (i x_1) - o - lat (l x_1))) ≤ g x
  refine mul_le_of_le_one_right (g0 x) (le_trans ?_ (prod_le_one (s := univ) (fun _ _ => by positivity) fun j _ => (sum_image hl.injOn).ge.trans (pen_sum (x j - o) (univ.image l))))
  --> ⊢ ∑ i, ∏ x_1, rexp (-pen (x (i x_1) - o - lat (l x_1))) ≤ ∏ i, ∑ x_1, rexp (-pen (x i - o - lat (l x_1)))
  rw [Fintype.prod_sum]
  --> ⊢ ∑ i, ∏ x_1, rexp (-pen (x (i x_1) - o - lat (l x_1))) ≤ ∑ x_1, ∏ i, rexp (-pen (x i - o - lat (l (x_1 i))))
  refine le_trans ?_ (sum_le_univ_sum_of_nonneg (s := univ.map ⟨fun s : Equiv.Perm (Fin N) => ⇑s.symm, DFunLike.coe_injective.comp Equiv.symm_bijective.1⟩) fun _ => by positivity)
  --> ⊢ … ≤ ∑ x_1 ∈ Finset.map { toFun := fun s => ⇑(Equiv.symm s), inj' := ⋯ } univ, …
  rw [sum_map]
  --> ⊢ … ≤ ∑ x_1, ∏ i, rexp (-pen (x i - o - lat (l (… x_1 i))))
  exact sum_le_sum fun s _ => (Fintype.prod_equiv s _ _ (by simp)).le
def Cov (S : Finset Z3) (f : Fin 2 → Z3 → ℝ) (a b : Fin 2) (d : Z2) := ∑ p ∈ S, f a p * f b (p + (d, 0))
def Rel2 (S : Finset Z3) (f : Fin 2 → Z3 → ℝ) (a b : Fin 2) (d : Z2) := 2 * Cov S f a b 0 - Cov S f a b d - Cov S f b a d
structure Filt (S : Finset Z3) (f : Fin 2 → Z3 → ℝ) (en : Z2 → ℝ) (E : ℝ) : Prop where
  sup : ∀ a, ∀ p ∉ S, f a p = 0
  tri : ∀ a c i j, i < 0 ∨ i = 0 ∧ (j < 0 ∨ j = 0 ∧ c < a) → f a ((i, j), c) = 0
  pos : 0 < f 0 (0, 0) * f 1 (0, 1)
  var : ∀ a, Cov S f a a 0 ≤ 1 / 8
  var2 : ∀ a, lc a 0 ^ 2 * Cov S f 0 0 0 + 2 * lc a 0 * lc a 1 * Cov S f 0 1 0 + lc a 1 ^ 2 * Cov S f 1 1 0 ≤ 0.013
  maj : ∀ d ≠ 0, Maj (lat d 0) (lat d 1) (Rel2 S f 0 0 d) (Rel2 S f 0 1 d) (Rel2 S f 1 1 d) (en d)
  en0 : en 0 = 0
  tot : ∀ s : Finset Z2, ∑ d ∈ s, en d ≤ E
variable {S : Finset Z3} {f : Fin 2 → Z3 → ℝ} {en : Z2 → ℝ} {E : ℝ}
lemma Filt.mat (F : Filt S f en E) {N} (l : Fin N → Z2) (hl : l.Injective) : ∃ (G : Finset Z3) (A : Fin N × Fin 2 → (Fin N × Fin 2) ⊕ G → ℝ),
    (Matrix.of fun i j => A i (.inl j)).det = (f 0 (0, 0) * f 1 (0, 1)) ^ N ∧ ∀ i j a b, dot (A (i, a)) (A (j, b)) = Cov S f a b (l i - l j) := by
  let e0 : Fin N × Fin 2 → Z3 := Prod.map l id
  let G := (univ.biUnion fun i => S.image (· + (l i, 0))) \ univ.image e0
  let e : _ ⊕ G → Z3 := Sum.elim e0 Subtype.val
  have he : e.Injective := (hl.prodMap Function.injective_id).sumElim Subtype.val_injective fun a b h => (mem_sdiff.1 b.2).2 (mem_image.2 ⟨a, mem_univ _, h⟩)
  refine ⟨G, fun i k => f i.2 (e k - (l i.1, 0)), ?_, fun i j a b => ?_⟩
  --> ⊢ (Matrix.of fun i j => (fun i k => f i.2 (e k - (l i.1, 0))) i (Sum.inl j)).det = (f 0 (0, 0) * f 1 (0, 1)) ^ N
  · rw [det_tri (fun i => toLex ((l i.1).1, toLex ((l i.1).2, i.2)))]
    --> ⊢ ∏ i, Matrix.of (fun i j => …) i i = (f 0 (0, 0) * f 1 (0, 1)) ^ N
    · simp [e, e0, Fintype.prod_prod_type]
    --> ⊢ Function.Injective fun i => toLex ((l i.1).1, toLex ((l i.1).2, i.2))
    · intro i j h; simp at h; /-> i j : Fin N × Fin 2;  h : (l i.1).1 = (l j.1).1 ∧ (l i.1).2 = (l j.1).2 ∧ i.2 = j.2  ⊢ i = j -/ exact Prod.ext (hl (Prod.ext h.1 h.2.1)) h.2.2
    --> ⊢ ∀ (i j : Fin N × Fin 2), toLex ((l j.1).1, toLex ((l j.1).2, j.2)) < toLex ((l i.1).1, toLex ((l i.1).2, i.2)) → Matrix.of (fun i j => …) i j = 0
    · rintro ⟨i, a⟩ ⟨j, b⟩ h
      --> i : Fin N;  a : Fin 2;  j : Fin N;  b : Fin 2
      --> h : toLex ((l (j, b).1).1, toLex ((l (j, b).1).2, (j, b).2)) < toLex ((l (i, a).1).1, toLex ((l (i, a).1).2, (i, a).2))
      --> ⊢ Matrix.of (fun i j => (fun i k => f i.2 (e k - (l i.1, 0))) i (Sum.inl j)) (i, a) (j, b) = 0
      refine F.tri a (b - 0) ((l j).1 - (l i).1) ((l j).2 - (l i).2) ?_
      --> ⊢ (l j).1 - (l i).1 < 0 ∨ (l j).1 - (l i).1 = 0 ∧ ((l j).2 - (l i).2 < 0 ∨ (l j).2 - (l i).2 = 0 ∧ b - 0 < a)
      simpa [Prod.Lex.toLex_lt_toLex, sub_eq_zero] using h
  --> i j : Fin N;  a b : Fin 2
  --> ⊢ dot ((fun i k => f i.2 (e k - (l i.1, 0))) (i, a)) ((fun i k => f i.2 (e k - (l i.1, 0))) (j, b)) = Cov S f a b (l i - l j)
  · refine sum_bij_ne_zero (fun k _ _ => e k - (l i, 0)) (fun k _ h => not_not.1 fun c => left_ne_zero_of_mul h (F.sup _ _ c)) (fun _ _ _ _ _ _ h => he (sub_left_injective h)) (fun p hp h => ?_) fun k _ _ => ?_
    --> p : Z3;  hp : p ∈ S;  h : f a p * f b (p + (l i - l j, 0)) ≠ 0
    --> ⊢ ∃ a_1, ∃ (_ : a_1 ∈ univ) (_ : … (i, a) a_1 * … (j, b) a_1 ≠ 0), e a_1 - (l i, 0) = p
    · obtain ⟨k, hk⟩ : ∃ k, e k = p + (l i, 0) := by
        by_cases c : p + (l i, 0) ∈ univ.image e0
        --> c : p + (l i, 0) ∈ image e0 univ
        · obtain ⟨k, _, c⟩ := mem_image.1 c; /-> k : Fin N × Fin 2;  left✝ : k ∈ univ;  c : e0 k = p + (l i, 0) -/ exact ⟨.inl k, c⟩
        --> c : p + (l i, 0) ∉ image e0 univ
        · exact ⟨.inr ⟨_, mem_sdiff.2 ⟨mem_biUnion.2 ⟨i, mem_univ _, mem_image_of_mem _ hp⟩, c⟩⟩, rfl⟩
      exact ⟨k, mem_univ _, by simpa [hk, add_sub_assoc] using h, by simp [hk]⟩
    --> k : Fin N × Fin 2 ⊕ ↥G;  x✝¹ : k ∈ univ
    --> x✝ : (fun i k => f i.2 (e k - (l i.1, 0))) (i, a) k * (fun i k => f i.2 (e k - (l i.1, 0))) (j, b) k ≠ 0
    --> ⊢ … (i, a) k * … (j, b) k = f a (e k - (l i, 0)) * f b (e k - (l i, 0) + (l i - l j, 0))
    · beta_reduce; congr 2; /-> ⊢ e k - (l (j, b).1, 0) = e k - (l i, 0) + (l i - l j, 0) -/ ext <;> simp
lemma Filt.main (F : Filt S f en E) (n : ℕ) {e y : ℝ} (he : 0 < e) (y0 : 0 ≤ y) (hy : E / 2 - 1 + 2 * Psi + 2 * e * ∫ x, x ^ 4 ∂gaussianReal 0 1 ≤ y)
    (hn : (2 + 2 * n ^ 2 * (y + 2 / e)) * exp (-1e-7 * n) * (16 * n ^ 2) ≤ 1) :
    (2 * n ^ 2).factorial * exp (2 * n ^ 2 * (log (2 * π * (f 0 (0, 0) * f 1 (0, 1))) - y) - 1) ≤ ∫ x in cells n (2 * n ^ 2), exp (-HY ∅ x) := by
  obtain ⟨G, A, hd, hc⟩ := F.mat _ (site_inj n)
  --> G : Finset Z3;  A : Fin (2 * n ^ 2) × Fin 2 → Fin (2 * n ^ 2) × Fin 2 ⊕ ↥G → ℝ
  --> hd : (Matrix.of fun i j => A i (Sum.inl j)).det = (f 0 (0, 0) * f 1 (0, 1)) ^ (2 * n ^ 2)
  --> hc : ∀ (i j : Fin (2 * n ^ 2)) (a b : Fin 2), dot (A (i, a)) (A (j, b)) = Cov S f a b (site n i - site n j)
  have d0 := F.pos
  --> d0 : 0 < f 0 (0, 0) * f 1 (0, 1)
  generalize f 0 (0, 0) * f 1 (0, 1) = d at *
  --> d : ℝ;  hd : (Matrix.of fun i j => A i (Sum.inl j)).det = d ^ (2 * n ^ 2);  d0 : 0 < d
  --> ⊢ ↑(2 * n ^ 2).factorial * rexp (2 * ↑n ^ 2 * (log (2 * π * d) - y) - 1) ≤ …
  let g := (cells n (2 * n ^ 2)).indicator fun x => exp (-HY ∅ x)
  have g0 (x) : 0 ≤ g x := Set.indicator_nonneg (fun _ _ => (exp_pos _).le) _
  have gI : HasI volume g (∫ x in cells n (2 * n ^ 2), exp (-HY ∅ x)) := ⟨IntegrableOn.integrable_indicator (by rw [IntegrableOn, cm_pi]; exact exp_int _ (HY_m _) (HY_nn _)) (cells_m ..), integral_indicator (cells_m ..)⟩
  let o : Pt := fun _ => 1e-7 * n
  obtain ⟨Z, gI, le⟩ := perm_le gI g0 (fun s x => by
    --> s : Equiv.Perm (Fin (2 * n ^ 2));  x : Cfg (2 * n ^ 2)  ⊢ (g fun i => x (s i)) = g x
    have a : (fun i => x (s i)) ∈ cells n _ ↔ x ∈ cells n _ := by simp only [cells, Set.mem_univ_pi]; /-> ⊢ (∀ (i : Fin (2 * n ^ 2)), x (s i) ∈ cell n) ↔ ∀ (i : Fin (2 * n ^ 2)), x i ∈ cell n -/ exact s.forall_congr fun _ => Iff.rfl
    --> a : (fun i => x (s i)) ∈ cells n (2 * n ^ 2) ↔ x ∈ cells n (2 * n ^ 2)
    have b : HY ∅ (fun i => x (s i)) = HY ∅ x := by
      unfold HY; congr 1; /-> ⊢ ∑ i, ∑ j, (1 - dl i j) * (if i ∈ ∅ ∨ j ∈ ∅ then vv else vc) (nsq ((fun i => x (s i)) i - (fun i => x (s i)) j)) = ∑ i, ∑ j, (1 - dl i j) * (if i ∈ ∅ ∨ j ∈ ∅ then vv else vc) (nsq (x i - x j)) -/ exact Fintype.sum_equiv s _ _ fun i => Fintype.sum_equiv s _ _ fun j => by simp [dl]
    by_cases h : x ∈ cells n _ <;> simp [g, a, b, h]) _ (site_inj n) o
  --> Z : ℝ;  gI : HasI ℙ (fun x => g x * rexp (-∑ i, pen (x i - o - lat (site n i)))) Z
  --> le : ↑(2 * n ^ 2).factorial * Z ≤ ∫ (x : Cfg (2 * n ^ 2)) in cells n (2 * n ^ 2), rexp (-HY ∅ x)
  refine le_trans (mul_le_mul_of_nonneg_left ?_ (by positivity)) le
  --> ⊢ rexp (2 * ↑n ^ 2 * (log (2 * π * d) - y) - 1) ≤ Z
  let X (w) : Cfg (2 * n ^ 2) := fun i a => lat (site n i) a + 1e-7 * n + dot (A (i, a)) w
  have I : HasI _ (fun w => g (X w) * exp (-∑ i, pen (X w i - o - lat (site n i))) * exp (∑ i, w (.inl i) ^ 2 / 2)) _ := cov_I (gI.mp (curry_mp _)) ((((HY_m _).neg.exp.indicator (cells_m ..)).comp (MeasurableEquiv.measurable _)).mul (by fun_prop)) (fun _ => mul_nonneg (g0 _) (exp_pos _).le) A (by rw [hd]; positivity) fun i => lat (site n i.1) i.2 + 1e-7 * n
  --> I : HasI (gam (Fin (2 * n ^ 2) × Fin 2 ⊕ ↥G)) (fun w => g (X w) * rexp (-∑ i, pen (X w i - o - lat (site n i))) * rexp (∑ i, w (Sum.inl i) ^ 2 / 2)) ((√(2 * π))⁻¹ ^ Fintype.card (Fin (2 * n ^ 2) × Fin 2) * (|(Matrix.of fun i j => A i (Sum.inl j)).det⁻¹| * Z))
  have ds (a b w : (Fin (2 * n ^ 2) × Fin 2) ⊕ G → ℝ) : dot (a - b) w = dot a w - dot b w := sub_dotProduct ..
  have dc (a b : (Fin (2 * n ^ 2) × Fin 2) ⊕ G → ℝ) : dot a b = dot b a := dotProduct_comm ..
  have P (i j) : ∃ P, HasI (gam _) P (en (site n i - site n j)) ∧ ∀ w, (1 - dl i j) * vc (nsq (X w i - X w j)) ≤ P w := by
    by_cases h : i = j
    --> h : i = j
    · exact ⟨_, .const _, by simp [h, dl, F.en0]⟩
    --> h : ¬i = j
    have r (a b) : dot (A (i, a) - A (j, a)) (A (i, b) - A (j, b)) = Rel2 S f a b (site n i - site n j) := by
      rw [ds, dc, ds, dc (A (j, a)), ds, dc _ (A (i, a)), dc _ (A (i, a)), dc (A (j, b))]; simp only [hc, Rel2, sub_self]; /-> ⊢ Cov S f a b 0 - Cov S f a b (site n i - site n j) - (Cov S f b a (site n i - site n j) - Cov S f a b 0) = 2 * Cov S f a b 0 - Cov S f a b (site n i - site n j) - Cov S f b a (site n i - site n j) -/ ring
    have v (a) : Rel2 S f a a (site n i - site n j) ≤ 1 / 2 := by
      have := dot_nn (A (i, a)) (A (j, a)) 1 1
      --> this : 0 ≤ 1 ^ 2 * dot (A (i, a)) (A (i, a)) + 2 * 1 * 1 * dot (A (i, a)) (A (j, a)) + 1 ^ 2 * dot (A (j, a)) (A (j, a))
      simp only [hc, sub_self] at this; unfold Rel2; /-> this : 0 ≤ 1 ^ 2 * Cov S f a a 0 + 2 * 1 * 1 * Cov S f a a (site n i - site n j) + 1 ^ 2 * Cov S f a a 0  ⊢ 2 * Cov S f a a 0 - Cov S f a a (site n i - site n j) - Cov S f a a (site n i - site n j) ≤ 1 / 2 -/ linarith [F.var a]
    obtain ⟨P, a, b⟩ := F.maj _ (sub_ne_zero.2 ((site_inj n).ne h)) _ _ _ (r 0 0) (r 0 1) (r 1 1) (by linarith [v 0, v 1])
    --> P : (Fin (2 * n ^ 2) × Fin 2 ⊕ ↥G → ℝ) → ℝ
    --> a : HasI (gam (Fin (2 * n ^ 2) × Fin 2 ⊕ ↥G)) P (en (site n i - site n j))
    --> b : ∀ (w : Fin (2 * n ^ 2) × Fin 2 ⊕ ↥G → ℝ), vc ((lat (site n i - site n j) 0 + dot (A (i, 0) - A (j, 0)) w) ^ 2 + (lat (site n i - site n j) 1 + dot (A (i, 1) - A (j, 1)) w) ^ 2) ≤ P w
    refine ⟨P, a, fun w => le_trans (le_of_eq ?_) (b w)⟩
    --> w : Fin (2 * n ^ 2) × Fin 2 ⊕ ↥G → ℝ
    --> ⊢ … = vc ((lat (site n i - site n j) 0 + dot (A (i, 0) - A (j, 0)) w) ^ 2 + (lat (site n i - site n j) 1 + dot (A (i, 1) - A (j, 1)) w) ^ 2)
    rw [dl, if_neg h, sub_zero, one_mul]; congr 1; simp [nsq, X, ds, lat]; ring
  --> P : ∀ (i j : Fin (2 * n ^ 2)), ∃ P, HasI (gam (Fin (2 * n ^ 2) × Fin 2 ⊕ ↥G)) P (en (site n i - site n j)) ∧ ∀ (w : Fin (2 * n ^ 2) × Fin 2 ⊕ ↥G → ℝ), (1 - dl i j) * vc (nsq (X w i - X w j)) ≤ P w
  choose P PI hP using P
  --> P : Fin (2 * n ^ 2) → Fin (2 * n ^ 2) → (Fin (2 * n ^ 2) × Fin 2 ⊕ ↥G → ℝ) → ℝ
  --> PI : ∀ (i j : Fin (2 * n ^ 2)), HasI (gam (Fin (2 * n ^ 2) × Fin 2 ⊕ ↥G)) (P i j) (en (site n i - site n j))
  --> hP : ∀ (i j : Fin (2 * n ^ 2)) (w : Fin (2 * n ^ 2) × Fin 2 ⊕ ↥G → ℝ), (1 - dl i j) * vc (nsq (X w i - X w j)) ≤ P i j w
  choose B BI hB using fun i => ch_I (A i) (by rw [hc, sub_self]; /-> i : Fin (2 * n ^ 2) × Fin 2  ⊢ Cov S f i.2 i.2 0 ≤ 1 -/ linarith [F.var i.2])
  --> B : Fin (2 * n ^ 2) × Fin 2 → (Fin (2 * n ^ 2) × Fin 2 ⊕ ↥G → ℝ) → ℝ
  --> BI : ∀ (i : Fin (2 * n ^ 2) × Fin 2), HasI (gam (Fin (2 * n ^ 2) × Fin 2 ⊕ ↥G)) (B i) 4
  --> hB : ∀ (i : Fin (2 * n ^ 2) × Fin 2) (w : Fin (2 * n ^ 2) × Fin 2 ⊕ ↥G → ℝ), rexp |dot (A i) w| ≤ B i w
  have B0 (i w) := (exp_pos _).le.trans (hB i w)
  --> B0 : ∀ (i : Fin (2 * n ^ 2) × Fin 2) (w : Fin (2 * n ^ 2) × Fin 2 ⊕ ↥G → ℝ), 0 ≤ B i w
  have m2 : ∫ x, x ^ 2 ∂gaussianReal 0 1 = 1 := by
    have := variance_fun_id_gaussianReal (μ := 0) (v := 1)
    --> this : Var[fun x => x; gaussianReal 0 1] = ↑1
    rw [variance_eq_integral (by fun_prop)] at this; /-> this : ∫ (ω : ℝ), (ω - ∫ (x : ℝ), x ∂gaussianReal 0 1) ^ 2 ∂gaussianReal 0 1 = ↑1 -/ simpa using this
  have Q (i a) : ∃ c, HasI (gam _) (fun w => psi (coo a (X w i - o - lat (site n i)))) c ∧ c ≤ Psi := by
    let b (k) := lc a 0 * A (i, 0) k + lc a 1 * A (i, 1) k
    have hb (w) : dot b w = lc a 0 * dot (A (i, 0)) w + lc a 1 * dot (A (i, 1)) w := by simp only [dot, b, add_mul, sum_add_distrib, mul_sum, mul_assoc]
    refine ⟨_, ((((HasI.const 2).add (exp_I b 40)).add (exp_I b (-40))).mul (exp 20 - exp (-20))⁻¹).cg (fun w => congrArg psi (by simp only [hb, coo, X, o, Pi.sub_apply]; ring)) rfl, mul_le_mul_of_nonneg_left ?_ (inv_pos.2 e20).le⟩
    --> ⊢ 2 + rexp (40 ^ 2 / 2 * dot b b) + rexp ((-40) ^ 2 / 2 * dot b b) ≤ 2 + rexp 10.4 + rexp 10.4
    have : dot b b ≤ 0.013 := by
      rw [hb, dc _ b, dc (A _) b, hb, hb, dc (A (i, 1)) (A (i, 0))]; simp only [hc, sub_self]; /-> ⊢ lc a 0 * (lc a 0 * Cov S f 0 0 0 + lc a 1 * Cov S f 0 1 0) + lc a 1 * (lc a 0 * Cov S f 0 1 0 + lc a 1 * Cov S f 1 1 0) ≤ 13e-3 -/ linarith [F.var2 a]
    gcongr <;> linarith
  --> Q : ∀ (i : Fin (2 * n ^ 2)) (a : Fin 2), ∃ c, HasI (gam (Fin (2 * n ^ 2) × Fin 2 ⊕ ↥G)) (fun w => psi (coo a (X w i - o - lat (site n i)))) c ∧ c ≤ Psi
  choose Q QI hQ using Q
  --> Q : Fin (2 * n ^ 2) → Fin 2 → ℝ
  --> QI : ∀ (i : Fin (2 * n ^ 2)) (a : Fin 2), HasI (gam (Fin (2 * n ^ 2) × Fin 2 ⊕ ↥G)) (fun w => psi (coo a (X w i - o - lat (site n i)))) (Q i a)
  --> hQ : ∀ (i : Fin (2 * n ^ 2)) (a : Fin 2), Q i a ≤ Psi
  have t2 := sum_le_sum (s := univ) fun i _ => add_le_add (hQ i 0) (hQ i 1)
  --> t2 : ∑ i, (Q i 0 + Q i 1) ≤ ∑ i, (Psi + Psi)
  have QJ : HasI _ (fun w => ∑ i, pen (X w i - o - lat (site n i))) _ := HasI.sum univ fun i _ => (QI i 0).add (QI i 1)
  --> QJ : HasI (gam (Fin (2 * n ^ 2) × Fin 2 ⊕ ↥G)) (fun w => ∑ i, pen (X w i - o - lat (site n i))) (∑ i, (Q i 0 + Q i 1))
  have J := ((((HasI.const (2 + 2 * n ^ 2 * y)).sub QJ).sub ((HasI.sum univ fun i _ => HasI.sum univ fun j _ => PI i j).mul (1 / 2))).add
    (HasI.sum univ fun i _ => ((pow_I (Sum.inl i) 2).mul (1 / 2)).sub ((pow_I (Sum.inl i) 4).mul e))).sub ((HasI.sum univ fun i _ => BI i).mul ((2 + 2 * n ^ 2 * (y + 2 / e)) * exp (-1e-7 * n)))
  have k := J.le (I.mul (exp (1 + 2 * n ^ 2 * y))) fun w => by
    --> w : Fin (2 * n ^ 2) × Fin 2 ⊕ ↥G → ℝ
    --> ⊢ 2 + 2 * ↑n ^ 2 * y - ∑ i, pen (X w i - o - lat (site n i)) - 1 / 2 * ∑ i, ∑ i_1, P i i_1 w + ∑ i, (1 / 2 * w (Sum.inl i) ^ 2 - e * w (Sum.inl i) ^ 4) - (2 + 2 * ↑n ^ 2 * (y + 2 / e)) * rexp (-1e-7 * ↑n) * ∑ i, B i w ≤ rexp (1 + 2 * ↑n ^ 2 * y) * (g (X w) * rexp (-∑ i, pen (X w i - o - lat (site n i))) * rexp (∑ i, w (Sum.inl i) ^ 2 / 2))
    have u : HY ∅ (X w) ≤ 1 / 2 * ∑ i, ∑ j, P i j w := by rw [HY_e, UU, mul_comm _ (1 / 2 : ℝ)]; gcongr; /-> i : Fin (2 * n ^ 2);  a✝¹ : i ∈ univ;  j : Fin (2 * n ^ 2);  a✝ : j ∈ univ  ⊢ (1 - dl i j) * vc (nsq (X w i - X w j)) ≤ P i j w -/ apply hP
    by_cases h : ∀ i, |dot (A i) w| ≤ 1e-7 * n
    --> h : ∀ (i : Fin (2 * n ^ 2) × Fin 2), |dot (A i) w| ≤ 1e-7 * ↑n
    · have : X w ∈ cells n _ := fun i _ a _ => by
        --> i : Fin (2 * n ^ 2);  x✝¹ : i ∈ Set.univ;  a : Fin 2;  x✝ : a ∈ Set.univ
        --> ⊢ X w i a ∈ (fun k => Set.Icc 0 (Ls n k)) a
        have ⟨_, _⟩ := site_in n i a; have ⟨_, _⟩ := abs_le.1 (h (i, a))
        --> left✝¹ : 0 ≤ lat (site n i) a;  right✝¹ : lat (site n i) a + 2e-7 * ↑n ≤ Ls n a
        --> left✝ : -(1e-7 * ↑n) ≤ dot (A (i, a)) w;  right✝ : dot (A (i, a)) w ≤ 1e-7 * ↑n
        constructor <;> simp only [X] <;> linarith
      --> this : X w ∈ cells n (2 * n ^ 2)
      rw [show g (X w) = _ from Set.indicator_of_mem this _, ← exp_add, ← exp_add, ← exp_add]
      --> ⊢ … ≤ rexp (1 + 2 * ↑n ^ 2 * y + (-HY ∅ (X w) + -… + ∑ i, w (Sum.inl i) ^ 2 / 2))
      refine (sub_le_self _ (mul_nonneg (by positivity) (sum_nonneg fun _ _ => B0 ..))).trans (le_trans ?_ (add_one_le_exp _))
      --> ⊢ … ≤ 1 + 2 * ↑n ^ 2 * y + … + 1
      have : ∑ i, (1 / 2 * w (.inl i) ^ 2 - e * w (.inl i) ^ 4) ≤ ∑ i, w (.inl i) ^ 2 / 2 := sum_le_sum fun i _ => (sub_le_self _ (by positivity)).trans (by linarith)
      linarith
    --> h : ¬∀ (i : Fin (2 * n ^ 2) × Fin 2), |dot (A i) w| ≤ 1e-7 * ↑n
    · obtain ⟨i, h⟩ := not_forall.1 h
      --> i : Fin (2 * n ^ 2) × Fin 2;  h : ¬|dot (A i) w| ≤ 1e-7 * ↑n
      refine le_trans ?_ (mul_nonneg (exp_pos _).le (mul_nonneg (mul_nonneg (g0 _) (exp_pos _).le) (exp_pos _).le))
      --> ⊢ 2 + 2 * ↑n ^ 2 * y - ∑ i, pen (X w i - o - lat (site n i)) - 1 / 2 * ∑ i, ∑ i_1, P i i_1 w + ∑ i, (1 / 2 * w (Sum.inl i) ^ 2 - e * w (Sum.inl i) ^ 4) - (2 + 2 * ↑n ^ 2 * (y + 2 / e)) * rexp (-1e-7 * ↑n) * ∑ i, B i w ≤ 0
      have a : 1 ≤ exp (-1e-7 * n) * ∑ i, B i w := by
        grw [← single_le_sum (fun i _ => B0 i w) (mem_univ i), ← hB, ← exp_add, one_le_exp_iff]; /-> ⊢ 0 ≤ -1e-7 * ↑n + |dot (A i) w| -/ linarith
      have b : ∑ i, (1 / 2 * w (.inl i) ^ 2 - e * w (.inl i) ^ 4) ≤ 2 * n ^ 2 * (2 / e) := (sum_le_card_nsmul _ _ (1 / e) fun i _ => by
        --> h : ¬|dot (A i✝) w| ≤ 1e-7 * ↑n;  x✝ : i ∈ univ
        --> ⊢ 1 / 2 * w (Sum.inl i) ^ 2 - e * w (Sum.inl i) ^ 4 ≤ 1 / e
        rw [le_div_iff₀ he]; linarith [sq_nonneg (e * w (.inl i) ^ 2 - 1 / 4)]).trans_eq (by simp; /-> ⊢ 2 * ↑n ^ 2 * 2 * e⁻¹ = 2 * ↑n ^ 2 * (2 / e) -/ ring)
      grw [mul_assoc _ (exp _), ← a]; /-> ⊢ … - (2 + 2 * ↑n ^ 2 * (y + 2 / e)) * 1 ≤ 0 -/ linarith [HY_nn ∅ (X w), sum_nonneg (s := univ) fun i _ => pen_nn (X w i - o - lat (site n i))]
  --> k : 2 + 2 * ↑n ^ 2 * y - ∑ i, (Q i 0 + Q i 1) - 1 / 2 * ∑ i, ∑ i_1, en (site n i - site n i_1) + ∑ i, (1 / 2 * ∫ (x : ℝ), x ^ 2 ∂gaussianReal 0 1 - e * ∫ (x : ℝ), x ^ 4 ∂gaussianReal 0 1) - (2 + 2 * ↑n ^ 2 * (y + 2 / e)) * rexp (-1e-7 * ↑n) * ∑ i, 4 ≤ rexp (1 + 2 * ↑n ^ 2 * y) * ((√(2 * π))⁻¹ ^ Fintype.card (Fin (2 * n ^ 2) × Fin 2) * (|(Matrix.of fun i j => A i (Sum.inl j)).det⁻¹| * Z))
  have t := sum_le_sum (s := univ) fun i _ => (sum_image (sub_right_injective.comp (site_inj n)).injOn).ge.trans (F.tot (univ.image fun j => site n i - site n j))
  --> t : ∑ i, ∑ x, en (((fun a => site n i - a) ∘ site n) x) ≤ ∑ i, E
  simp only [m2, sum_const, card_univ, Fintype.card_prod, Fintype.card_fin, nsmul_eq_mul, hd, Function.comp] at k t t2
  --> k : … + ↑(2 * n ^ 2 * 2) * (1 / 2 * 1 - …) - … * (↑(2 * n ^ 2 * 2) * 4) ≤ rexp (1 + 2 * ↑n ^ 2 * y) * ((√(2 * π))⁻¹ ^ (2 * n ^ 2 * 2) * (|(d ^ (2 * n ^ 2))⁻¹| * Z))
  --> t : ∑ x, ∑ x_1, en (site n x - site n x_1) ≤ ↑(2 * n ^ 2) * E
  --> t2 : ∑ i, (Q i 0 + Q i 1) ≤ ↑(2 * n ^ 2) * (Psi + Psi)
  rw [abs_of_pos (by positivity), pow_mul', inv_pow, sq_sqrt (by positivity), ← inv_pow, ← mul_assoc _ _ Z, ← mul_pow, ← mul_inv, ← exp_log (show 0 < 2 * π * d by positivity), ← exp_neg, ← exp_nat_mul, ← mul_assoc _ _ Z, ← exp_add] at k
  --> k : … ≤ rexp (1 + 2 * ↑n ^ 2 * y + ↑(2 * n ^ 2) * -log (2 * π * d)) * Z
  push_cast at k t t2
  --> k : … + 2 * ↑n ^ 2 * 2 * … - … * (2 * ↑n ^ 2 * 2 * 4) ≤ rexp (1 + 2 * ↑n ^ 2 * y + 2 * ↑n ^ 2 * -log (2 * π * d)) * Z
  --> t : ∑ x, ∑ x_1, en (site n x - site n x_1) ≤ 2 * ↑n ^ 2 * E
  --> t2 : ∑ i, (Q i 0 + Q i 1) ≤ 2 * ↑n ^ 2 * (Psi + Psi)
  have k2 := le_trans (a := 1) (by linarith [mul_le_mul_of_nonneg_left hy (sq_nonneg (n : ℝ))]) k
  --> k2 : 1 ≤ rexp (1 + 2 * ↑n ^ 2 * y + 2 * ↑n ^ 2 * -log (2 * π * d)) * Z
  rw [← inv_le_iff_one_le_mul₀' (exp_pos _), ← exp_neg] at k2
  --> k2 : rexp (-(1 + 2 * ↑n ^ 2 * y + 2 * ↑n ^ 2 * -log (2 * π * d))) ≤ Z
  exact le_trans (exp_le_exp.2 (by linarith)) k2
lemma Filt.upper (F : Filt S f en E) {c} (E1 : 2 ≤ E + 4 * Psi) (h : E / 2 + 2 * Psi + log (√3 / 2) - log (2 * π * (f 0 (0, 0) * f 1 (0, 1))) + 3e-7 ≤ c) : ¬Claim c := by
  intro C
  --> C : Claim c  ⊢ False
  obtain ⟨e, he, k⟩ := exists_pos_mul_lt (a := (1e-7 : ℝ)) (by norm_num) (2 * ∫ x, x ^ 4 ∂gaussianReal 0 1)
  --> e : ℝ;  he : 0 < e;  k : (2 * ∫ (x : ℝ), x ^ 4 ∂gaussianReal 0 1) * e < 1e-7
  let y := E / 2 - 1 + 2 * Psi + 1e-7
  have t (k : ℕ) := (tendsto_rpow_mul_exp_neg_mul_atTop_nhds_zero k 1e-7 (by norm_num)).comp tendsto_natCast_atTop_atTop
  --> t : ∀ (k : ℕ), Tendsto ((fun x => x ^ ↑k * rexp (-1e-7 * x)) ∘ Nat.cast) atTop (𝓝 0)
  have t2 := (((t 2).const_mul 32).add ((t 4).const_mul (32 * (y + 2 / e)))).eventually (gt_mem_nhds (a := 1) (by simp))
  --> t2 : ∀ᶠ (x : ℕ) in atTop, 32 * ((fun x => x ^ ↑2 * rexp (-1e-7 * x)) ∘ Nat.cast) x + 32 * (y + 2 / e) * ((fun x => x ^ ↑4 * rexp (-1e-7 * x)) ∘ Nat.cast) x < 1
  obtain ⟨n, a, b, d⟩ := (C.and (t2.and (eventually_ge_atTop 10000))).exists
  --> n : ℕ
  --> a : partitionFunction (2 * n ^ 2) (↑n) 1 ≤ (√3 * ↑n ^ 2) ^ (2 * n ^ 2) * rexp (-(2 * ↑n ^ 2 * c))
  --> b : 32 * ((fun x => x ^ ↑2 * rexp (-1e-7 * x)) ∘ Nat.cast) n + 32 * (y + 2 / e) * ((fun x => x ^ ↑4 * rexp (-1e-7 * x)) ∘ Nat.cast) n < 1
  --> d : 10000 ≤ n
  simp only [Function.comp, rpow_natCast] at b
  --> b : 32 * (↑n ^ 2 * rexp (-1e-7 * ↑n)) + 32 * (y + 2 / e) * (↑n ^ 4 * rexp (-1e-7 * ↑n)) < 1
  have m := (F.main n he (y := y) (by unfold y; linarith) (by unfold y; linarith) (by linarith)).trans (cap2 n univ)
  --> m : ↑(2 * n ^ 2).factorial * rexp (2 * ↑n ^ 2 * (log (2 * π * (f 0 (0, 0) * f 1 (0, 1))) - y) - 1) ≤ rexp 1e-7 ^ #univ * ∫ (x : Cfg (2 * n ^ 2)) in cells n (2 * n ^ 2), rexp (-HY univ x)
  have n0 : 0 < n := by omega
  have u (x : Cfg (2 * n ^ 2)) : HY univ x = epot x := by simp [HY, epot, UU, vv]
  simp only [u, ← pf_eq] at m
  --> m : … ≤ rexp 1e-7 ^ #univ * partitionFunction (2 * n ^ 2) (↑n) 1
  have s := pow_div_factorial_le_exp (2 * n ^ 2) (by positivity) (2 * n ^ 2)
  --> s : (2 * ↑n ^ 2) ^ (2 * n ^ 2) / ↑(2 * n ^ 2).factorial ≤ rexp (2 * ↑n ^ 2)
  rw [div_le_comm₀ (by positivity) (exp_pos _)] at s
  --> s : (2 * ↑n ^ 2) ^ (2 * n ^ 2) / rexp (2 * ↑n ^ 2) ≤ ↑(2 * n ^ 2).factorial
  grw [a, ← s] at m
  --> m : (2 * ↑n ^ 2) ^ (2 * n ^ 2) / rexp (2 * ↑n ^ 2) * … ≤ rexp 1e-7 ^ #univ * ((√3 * ↑n ^ 2) ^ (2 * n ^ 2) * rexp (-(2 * ↑n ^ 2 * c)))
  rw [show √3 * n ^ 2 = 2 * n ^ 2 * exp (log (√3 / 2)) by rw [exp_log (by positivity)]; ring, mul_pow _ (exp _), ← exp_nat_mul, ← exp_nat_mul, mul_assoc (_ ^ _), mul_left_comm (exp _), mul_comm_div, mul_le_mul_iff_right₀ (by positivity), ← exp_sub, ← exp_add, ← exp_add, exp_le_exp, card_univ, Fintype.card_fin] at m
  --> m : … - 1 - 2 * ↑n ^ 2 ≤ ↑(2 * n ^ 2) * 1e-7 + (↑(2 * n ^ 2) * log (√3 / 2) + -(2 * ↑n ^ 2 * c))
  have : 10000 ^ 2 ≤ n ^ 2 := by gcongr
  rify at this; push_cast at m; unfold y at m; /-> this : 10000 ^ 2 ≤ ↑n ^ 2;  m : 2 * ↑n ^ 2 * (… - (E / 2 - 1 + 2 * Psi + 1e-7)) - 1 - 2 * ↑n ^ 2 ≤ 2 * ↑n ^ 2 * 1e-7 + (2 * ↑n ^ 2 * log (√3 / 2) + -(2 * ↑n ^ 2 * c)) -/ linarith [mul_le_mul_of_nonneg_left h (sq_nonneg (n : ℝ))]
end
noncomputable section
open Real Finset
namespace Numerics
lemma dfs_ok (F : Facts) {N} (g : Fin N → ℕ) (hg : ∀ i, g i < nM) (s : Finset (Fin N)) : ∀ f d p q l P A E, dfs f d p q l P A E = 0 → 0 ≤ E → (∀ i ∈ s, l ≤ g i) →
    E * ∏ i ∈ s, cf (g i) + A + ∑ i ∈ s, (ca (g i) : ℝ) ≤ P + ∑ i ∈ s, (marg d p q (g i) : ℝ) + (∑ i ∈ s, ∑ j ∈ s, (1 - dl i j) * cb (g i) (g j)) / 2 := by
  obtain ⟨-, hM, -, -, -, hc, -⟩ := F.1
  --> hM : nM ≤ 2048;  hc : ∀ i < nM, 0 ≤ cu i ∧ cb 0 i = 0 ∧ ∀ j < nM, cb i j = cb j i
  induction s using Finset.induction_on_min_value g with
  | empty =>
    --> ⊢ ∀ (f d p q l P A : ℕ) (E : ℝ), dfs f d p q l P A E = 0 → 0 ≤ E → (∀ i ∈ ∅, l ≤ g i) → E * ∏ i ∈ ∅, cf (g i) + ↑A + ∑ i ∈ ∅, ↑(ca (g i)) ≤ ↑P + ∑ i ∈ ∅, ↑(marg d p q (g i)) + (∑ i ∈ ∅, ∑ j ∈ ∅, (1 - dl i j) * ↑(cb (g i) (g j))) / 2
    intro f d p q l P A E h _ _
    --> f d p q l P A : ℕ;  E : ℝ;  h : dfs f d p q l P A E = 0;  a✝¹ : 0 ≤ E;  a✝ : ∀ i ∈ ∅, l ≤ g i
    rw [dfs] at h; split_ifs at h with a b
    --> a : ¬f = 0;  b : E + ↑A ≤ ↑P
    --> h : (0 + ∑ j ∈ range (nM - l), if marg d p q (l + j) < ca (l + j) then dfs (f - 1) (d + 1) (q * 2048 + (l + j)) p (l + j) (P + marg d p q (l + j)) (A + ca (l + j)) (E * cf (l + j)) else 0) = 0
    · simpa using b
    --> a : ¬f = 0;  b : ¬E + ↑A ≤ ↑P
    --> h : (1 + ∑ j ∈ range (nM - l), if marg d p q (l + j) < ca (l + j) then dfs (f - 1) (d + 1) (q * 2048 + (l + j)) p (l + j) (P + marg d p q (l + j)) (A + ca (l + j)) (E * cf (l + j)) else 0) = 0
    · omega
  | insert a s ha mi ih =>
    --> a : Fin N;  ha : a ∉ s;  mi : ∀ x ∈ s, g a ≤ g x
    --> ih : ∀ (f d p q l P A : ℕ) (E : ℝ), dfs f d p q l P A E = 0 → 0 ≤ E → (∀ i ∈ s, l ≤ g i) → E * ∏ i ∈ s, cf (g i) + ↑A + ∑ i ∈ s, ↑(ca (g i)) ≤ ↑P + ∑ i ∈ s, ↑(marg d p q (g i)) + (∑ i ∈ s, ∑ j ∈ s, (1 - dl i j) * ↑(cb (g i) (g j))) / 2
    --> ⊢ ∀ (f d p q l P A : ℕ) (E : ℝ), dfs f d p q l P A E = 0 → 0 ≤ E → (∀ i ∈ insert a s, l ≤ g i) → E * ∏ i ∈ insert a s, cf (g i) + ↑A + ∑ i ∈ insert a s, ↑(ca (g i)) ≤ ↑P + ∑ i ∈ insert a s, ↑(marg d p q (g i)) + (∑ i ∈ insert a s, ∑ j ∈ insert a s, (1 - dl i j) * ↑(cb (g i) (g j))) / 2
    intro f d p q l P A E h E0 hl
    --> f d p q l P A : ℕ;  E : ℝ;  h : dfs f d p q l P A E = 0;  E0 : 0 ≤ E;  hl : ∀ i ∈ insert a s, l ≤ g i
    have c0 : 0 ≤ ∏ i ∈ s, cf (g i) := by unfold cf; /-> ⊢ 0 ≤ ∏ i ∈ s, rexp (-cu (g i)) -/ positivity
    have e1 : ∑ j ∈ s, (1 - dl a j) * cb (g a) (g j) = ∑ j ∈ s, (cb (g a) (g j) : ℝ) := sum_congr rfl fun j hj => by simp [dl, (ne_of_mem_of_not_mem hj ha).symm]
    have e2 : ∑ j ∈ s, (1 - dl j a) * cb (g j) (g a) = ∑ j ∈ s, (cb (g a) (g j) : ℝ) := sum_congr rfl fun j hj => by simp [dl, ne_of_mem_of_not_mem hj ha, (hc _ (hg j)).2.2 _ (hg a)]
    simp only [sum_insert ha, prod_insert ha, sum_add_distrib, e1, e2, show dl a a = 1 from if_pos rfl]
    --> ⊢ E * (cf (g a) * ∏ i ∈ s, cf (g i)) + ↑A + (↑(ca (g a)) + ∑ i ∈ s, ↑(ca (g i))) ≤ ↑P + (↑(marg d p q (g a)) + ∑ i ∈ s, ↑(marg d p q (g i))) + ((1 - 1) * ↑(cb (g a) (g a)) + ∑ j ∈ s, ↑(cb (g a) (g j)) + (∑ j ∈ s, ↑(cb (g a) (g j)) + ∑ x ∈ s, ∑ j ∈ s, (1 - dl x j) * ↑(cb (g x) (g j)))) / 2
    by_cases k : marg d p q (g a) < ca (g a)
    --> k : marg d p q (g a) < ca (g a)
    · rw [dfs] at h
      --> h : (if f = 0 then 1 else (if E + ↑A ≤ ↑P then 0 else 1) + ∑ j ∈ range (nM - l), if marg d p q (l + j) < ca (l + j) then dfs (f - 1) (d + 1) (q * 2048 + (l + j)) p (l + j) (P + marg d p q (l + j)) (A + ca (l + j)) (E * cf (l + j)) else 0) = 0
      by_cases f0 : f = 0
      --> f0 : f = 0
      · simp [f0] at h
      --> f0 : ¬f = 0
      rw [if_neg f0] at h
      --> h : ((if E + ↑A ≤ ↑P then 0 else 1) + …) = 0
      have la := hl a (by simp)
      --> la : l ≤ g a
      have := sum_eq_zero_iff.1 (Nat.add_eq_zero_iff.1 h).2 (g a - l) (mem_range.2 (by have := hg a; /-> this : g a < nM  ⊢ g a - l < nM - l -/ omega))
      --> this : (if marg d p q (l + (g a - l)) < ca (l + (g a - l)) then dfs (f - 1) (d + 1) (q * 2048 + (l + (g a - l))) p (l + (g a - l)) (P + marg d p q (l + (g a - l))) (A + ca (l + (g a - l))) (E * cf (l + (g a - l))) else 0) = 0
      rw [Nat.add_sub_cancel' la, if_pos k] at this
      --> this : dfs (f - 1) (d + 1) (q * 2048 + g a) p (g a) (P + marg d p q (g a)) (A + ca (g a)) (E * cf (g a)) = 0
      have := ih _ _ _ _ _ _ _ _ this (mul_nonneg E0 (exp_pos _).le) mi
      --> this : E * cf (g a) * ∏ i ∈ s, cf (g i) + ↑(A + ca (g a)) + ∑ i ∈ s, ↑(ca (g i)) ≤ ↑(P + marg d p q (g a)) + ∑ i ∈ s, ↑(marg (d + 1) (q * 2048 + g a) p (g i)) + (∑ i ∈ s, ∑ j ∈ s, (1 - dl i j) * ↑(cb (g i) (g j))) / 2
      have m (j) : marg (d + 1) (q * 2048 + g a) p j = cb (g a) j + marg d p q j := by
        have := hg a
        --> this : g a < nM
        rw [marg, if_neg (by simp)]; /-> ⊢ cb ((q * 2048 + g a) % 2048) j + marg (d + 1 - 1) p ((q * 2048 + g a) / 2048) j = cb (g a) j + marg d p q j -/ congr 2 <;> omega
      simp only [m, Nat.cast_add, sum_add_distrib] at this; /-> this : E * cf (g a) * ∏ i ∈ s, cf (g i) + (↑A + ↑(ca (g a))) + ∑ i ∈ s, ↑(ca (g i)) ≤ ↑P + ↑(marg d p q (g a)) + (∑ x ∈ s, ↑(cb (g a) (g x)) + ∑ x ∈ s, ↑(marg d p q (g x))) + … -/ linarith
    --> k : ¬marg d p q (g a) < ca (g a)
    · have := ih _ _ _ _ _ _ _ _ h E0 fun i hi => hl i (by simp [hi])
      --> this : E * ∏ i ∈ s, cf (g i) + ↑A + ∑ i ∈ s, ↑(ca (g i)) ≤ ↑P + ∑ i ∈ s, ↑(marg d p q (g i)) + (∑ i ∈ s, ∑ j ∈ s, (1 - dl i j) * ↑(cb (g i) (g j))) / 2
      have c1 : cf (g a) ≤ 1 := by simpa [cf] using (hc _ (hg a)).1
      have : 0 ≤ ∑ j ∈ s, (cb (g a) (g j) : ℝ) := by positivity
      grw [c1]; rify at k; /-> k : ¬↑(marg d p q (g a)) < ↑(ca (g a))  ⊢ E * (1 * ∏ i ∈ s, cf (g i)) + ↑A + … ≤ … -/ linarith
def Lb (d : Z2) := LL (d.1 + 400).toNat (d.2 + 400).toNat
lemma Lb_lt (F : Facts) (d) : Lb d < nM := by
  unfold Lb LL; split_ifs
  --> h✝ : 400 ≤ (d.1 + 400).toNat ∧ (d.1 + 400).toNat ≤ 512 ∧ 288 ≤ (d.2 + 400).toNat ∧ (d.2 + 400).toNat ≤ 512
  --> ⊢ lab ((d.1 + 400).toNat - 400) ((d.2 + 400).toNat - 288) < nM
  · exact (F.1.2.2.2.2.2.2.1 _ (by omega) _ (by omega)).1
  --> h✝ : ¬(400 ≤ (d.1 + 400).toNat ∧ (d.1 + 400).toNat ≤ 512 ∧ 288 ≤ (d.2 + 400).toNat ∧ (d.2 + 400).toNat ≤ 512)
  --> ⊢ 0 < nM
  · exact F.1.1
lemma Lb_ne (F : Facts) (d) (h : Lb d ≠ 0) : d ∈ Win ∧ (0 < d.1 ∨ d.1 = 0 ∧ 0 < d.2) ∧ d.1 ^ 2 + d.2 ^ 2 ≤ 12544 := by
  unfold Lb LL at h; split_ifs at h with k
  swap; /-> k : ¬(400 ≤ (d.1 + 400).toNat ∧ (d.1 + 400).toNat ≤ 512 ∧ 288 ≤ (d.2 + 400).toNat ∧ (d.2 + 400).toNat ≤ 512);  h : 0 ≠ 0 -/ simp at h
  --> k : 400 ≤ (d.1 + 400).toNat ∧ (d.1 + 400).toNat ≤ 512 ∧ 288 ≤ (d.2 + 400).toNat ∧ (d.2 + 400).toNat ≤ 512
  --> h : lab ((d.1 + 400).toNat - 400) ((d.2 + 400).toNat - 288) ≠ 0
  have ⟨a, b⟩ := (F.1.2.2.2.2.2.2.1 ((d.1 + 400).toNat - 400) (by omega) ((d.2 + 400).toNat - 288) (by omega)).2.resolve_left h
  --> a : 0 < (d.1 + 400).toNat - 400 ∨ 112 < (d.2 + 400).toNat - 288
  --> b : ((d.1 + 400).toNat - 400) * ((d.1 + 400).toNat - 400) + ((d.2 + 400).toNat - 288) * ((d.2 + 400).toNat - 288) ≤ 224 * ((d.2 + 400).toNat - 288)
  refine ⟨by simp only [Win, mem_product, mem_Icc]; omega, by omega, ?_⟩
  --> ⊢ d.1 ^ 2 + d.2 ^ 2 ≤ 12544
  zify at b
  --> b : ↑((d.1 + 400).toNat - 400) * ↑((d.1 + 400).toNat - 400) + ↑((d.2 + 400).toNat - 288) * ↑((d.2 + 400).toNat - 288) ≤ 224 * ↑((d.2 + 400).toNat - 288)
  rw [show (((d.1 + 400).toNat - 400 : ℕ) : ℤ) = d.1 by omega, show (((d.2 + 400).toNat - 288 : ℕ) : ℤ) = d.2 + 112 by omega] at b; /-> b : d.1 * d.1 + (d.2 + 112) * (d.2 + 112) ≤ 224 * (d.2 + 112) -/ linarith
lemma sum_rect (f : Z2 → ℝ) (a b c d : ℤ) (m n : ℕ) (h : (b + 1 - a).toNat = m) (k : (d + 1 - c).toNat = n) :
    ∑ p ∈ Icc a b ×ˢ Icc c d, f p = ∑ i ∈ range m, ∑ j ∈ range n, f (a + i, c + j) := by
  simp [sum_product, Int.Icc_eq_finset_map, h, k]
def Tb (e : Z2) : ℝ := cu (Lb e) + cu (Lb (-e)) + ∑ d ∈ Win, (cb (Lb d) (Lb (d + e)) : ℝ) / 1000000000000
lemma Tb_eq (i j : ℕ) : TT i j = Tb (i - 240, j - 240) := by
  rw [Tb, TT, ← sum_div, Win, sum_rect _ _ _ _ _ 113 225 rfl rfl]
  --> ⊢ cu (LL (i + 160) (j + 160)) + cu (LL (640 - i) (640 - j)) + ↑(∑ p ∈ range 113, ∑ q ∈ range 225, cb (LL (p + 400) (q + 288)) (LL (p + i + 160) (q + j + 48))) / 1000000000000 = cu (Lb (↑i - 240, ↑j - 240)) + cu (Lb (-(↑i - 240, ↑j - 240))) + (∑ i_1 ∈ range 113, ∑ j_1 ∈ range 225, ↑(cb (Lb (0 + ↑i_1, -112 + ↑j_1)) (Lb ((0 + ↑i_1, -112 + ↑j_1) + (↑i - 240, ↑j - 240))))) / 1000000000000
  simp only [Nat.cast_sum, Lb, Prod.neg_mk, Prod.mk_add_mk]
  refine congrArg₂ _ (by congr 3 <;> omega) (congrArg₂ _ (sum_congr rfl fun p _ => sum_congr rfl fun q _ => by congr 3 <;> omega) rfl)
lemma cert (F : Facts) : Cert Tb (cz / 1000000000000) (cc / 1000000000000) ((∑ p ∈ range 113, ∑ q ∈ range 225, ca (LL (p + 400) (q + 288)) : ℕ) / 1000000000000)
    (fun d => cu (Lb d)) (fun d => ca (Lb d) / 1000000000000) (fun d e => cb (Lb d) (Lb e) / 1000000000000) := by
  obtain ⟨-, -, z0, u0, a0, hc, -, h⟩ := F.1
  --> z0 : 0 < cz;  u0 : cu 0 = 0;  a0 : ca 0 = 0
  --> hc : ∀ i < nM, 0 ≤ cu i ∧ cb 0 i = 0 ∧ ∀ j < nM, cb i j = cb j i;  h : dfs 12 0 0 0 0 cc 0 cz = 0
  have w (d) (h : d ∉ Win) : Lb d = 0 := not_not.1 fun k => h (Lb_ne F d k).1
  have u (d) := (hc _ (Lb_lt F d)).1
  --> u : ∀ (d : Z2), 0 ≤ cu (Lb d)
  refine ⟨by positivity, by positivity, fun d => add_nonneg (add_nonneg (u _) (u _)) (by positivity), fun d hd => ?_, fun d hd => by simp [w d hd, a0], fun d hd e => by simp [w d hd, (hc _ (Lb_lt F e)).2.1], ?_, fun _ => rfl, fun N s d => ?_⟩
  --> d : Z2;  hd : d.1 < 0 ∨ d.1 = 0 ∧ d.2 ≤ 0  ⊢ cu (Lb d) = 0
  · rw [show Lb d = 0 from not_not.1 fun k => by have := (Lb_ne F d k).2.1; omega, u0]
  --> ⊢ … / 1000000000000 = ∑ d ∈ Win, ↑(ca (Lb d)) / 1000000000000
  · rw [← sum_div, Win, sum_rect _ _ _ _ _ 113 225 rfl rfl]
    --> ⊢ … = (∑ i ∈ range 113, ∑ j ∈ range 225, ↑(ca (Lb (0 + ↑i, -112 + ↑j)))) / 1000000000000
    simp only [Nat.cast_sum, Lb]
    --> ⊢ (∑ x ∈ range 113, ∑ x_1 ∈ range 225, ↑(ca (LL (x + 400) (x_1 + 288)))) / 1000000000000 = (∑ i ∈ range 113, ∑ j ∈ range 225, ↑(ca (LL (0 + ↑i + 400).toNat (-112 + ↑j + 400).toNat))) / 1000000000000
    exact congrArg₂ _ (sum_congr rfl fun p _ => sum_congr rfl fun q _ => by congr 3 <;> omega) rfl
  --> N : ℕ;  s : Finset (Fin N);  d : Fin N → Z2
  --> ⊢ cz / 1000000000000 * rexp (-∑ i ∈ s, cu (Lb (d i))) ≤ ↑cc / 1000000000000 - ∑ i ∈ s, ↑(ca (Lb (d i))) / 1000000000000 + (∑ i ∈ s, ∑ j ∈ s, (1 - dl i j) * (↑(cb (Lb (d i)) (Lb (d j))) / 1000000000000)) / 2
  · have := dfs_ok F _ (fun i => Lb_lt F (d i)) s _ _ _ _ _ _ _ _ h z0.le (by simp)
    --> this : cz * ∏ i ∈ s, cf (Lb (d i)) + ↑0 + ∑ i ∈ s, ↑(ca (Lb (d i))) ≤ ↑cc + ∑ i ∈ s, ↑(marg 0 0 0 (Lb (d i))) + (∑ i ∈ s, ∑ j ∈ s, (1 - dl i j) * ↑(cb (Lb (d i)) (Lb (d j)))) / 2
    have m (j) : marg 0 0 0 j = 0 := by rw [marg]; /-> ⊢ (if 0 = 0 then 0 else cb (0 % 2048) j + marg (0 - 1) 0 (0 / 2048) j) = 0 -/ rfl
    simp only [m, cf, ← exp_sum, sum_neg_distrib, Nat.cast_zero, sum_const_zero, ← mul_div_assoc, ← sum_div] at this ⊢
    --> this : cz * rexp (-∑ x ∈ s, cu (Lb (d x))) + 0 + ∑ i ∈ s, ↑(ca (Lb (d i))) ≤ ↑cc + 0 + …
    --> ⊢ … ≤ ↑cc / 1000000000000 - (∑ i ∈ s, ↑(ca (Lb (d i)))) / 1000000000000 + (∑ i ∈ s, ∑ i_1 ∈ s, (1 - dl i i_1) * ↑(cb (Lb (d i)) (Lb (d i_1)))) / 1000000000000 / 2
    linarith
lemma interp0 (F : Facts) {x y : ℝ} (h : 52000 ≤ x ^ 2 + y ^ 2) : interp Tb x y = 0 := by
  obtain ⟨M0, -, -, u0, -, hc, -⟩ := F.1
  --> M0 : 0 < nM;  u0 : cu 0 = 0;  hc : ∀ i < nM, 0 ≤ cu i ∧ cb 0 i = 0 ∧ ∀ j < nM, cb i j = cb j i
  have f (x : ℝ) (p : ℤ) (h : p = ⌊x⌋ ∨ p = ⌊x⌋ + 1) : x ^ 2 ≤ 1.01 * p ^ 2 + 101 := by
    have : (x - p) ^ 2 ≤ 1 := by rcases h with rfl | rfl <;> push_cast <;> nlinarith [Int.floor_le x, Int.lt_floor_add_one x]
    linarith [sq_nonneg (100 * (x - p) - p)]
  have k (p q) (a : p = ⌊x⌋ ∨ p = ⌊x⌋ + 1) (b : q = ⌊y⌋ ∨ q = ⌊y⌋ + 1) : Tb (p, q) = 0 := by
    have c : 51000 ≤ p ^ 2 + q ^ 2 := by rify; /-> ⊢ 51000 ≤ ↑p ^ 2 + ↑q ^ 2 -/ linarith [f x p a, f y q b]
    have w (d : Z2) (h : 12544 < d.1 ^ 2 + d.2 ^ 2) : Lb d = 0 := not_not.1 fun k => h.not_ge (Lb_ne F d k).2.2
    rw [Tb, w (p, q) (by dsimp; linarith), w (-(p, q)) (by dsimp; linarith), u0, sum_eq_zero]; /-> ⊢ 0 + 0 + 0 = 0 -/ simp
    --> ⊢ ∀ x ∈ Win, ↑(cb (Lb x) (Lb (x + (p, q)))) / 1000000000000 = 0
    intro d _
    --> d : Z2;  a✝ : d ∈ Win  ⊢ ↑(cb (Lb d) (Lb (d + (p, q)))) / 1000000000000 = 0
    by_cases e : Lb d = 0
    --> e : Lb d = 0
    · simp [e, (hc _ (Lb_lt F _)).2.1]
    --> e : ¬Lb d = 0
    · rw [w (d + _) (by dsimp; linarith [(Lb_ne F d e).2.2, sq_nonneg (2 * d.1 + p), sq_nonneg (2 * d.2 + q)]), (hc _ (Lb_lt F _)).2.2 0 M0, (hc _ (Lb_lt F _)).2.1]; /-> ⊢ ↑0 / 1000000000000 = 0 -/ simp
  simp [interp, bil, k]
lemma le_am {d e : ℝ} (h : |d| ≤ e) (a : ℝ) : a * d ≤ |a| * e := by grw [← h, ← abs_mul]; exact le_abs_self _
lemma bl_ok (p q : ℕ) {X Y dx dy e : ℝ} (gx gy) (hx : |dx| ≤ e) (hy : |dy| ≤ e) (hp : ⌊X + dx⌋ = p - 240) (hq : ⌊Y + dy⌋ = q - 240) :
    interp Tb (X + dx) (Y + dy) ≤ bl p q (X + 240 - p) (Y + 240 - q) e gx gy + (gx * dx + gy * dy) := by
  have s (p : ℕ) : (p - 240 + 1 : ℤ) = (p + 1 : ℕ) - 240 := by omega
  simp only [interp, hp, hq, bil, s, ← Tb_eq, bl]
  have a := le_am hx (TD p q 0 + TD p q 2 * (Y + 240 - q) - gx)
  --> a : (TD p q 0 + TD p q 2 * (Y + 240 - ↑q) - gx) * dx ≤ |TD p q 0 + TD p q 2 * (Y + 240 - ↑q) - gx| * e
  --> ⊢ (long)
  have b := le_am hy (TD p q 1 + TD p q 2 * (X + 240 - p) - gy)
  --> b : (TD p q 1 + TD p q 2 * (X + 240 - ↑p) - gy) * dy ≤ |TD p q 1 + TD p q 2 * (X + 240 - ↑p) - gy| * e
  --> ⊢ (long)
  have c := le_am (norm_mul_le_of_le (a₁ := dx) hx hy) (TD p q 2)
  --> c : TD p q 2 * (dx * dy) ≤ |TD p q 2| * (e * e)  ⊢ (long)
  simp only [TD, ↓reduceIte, Nat.reduceEqDiff, one_ne_zero] at a b c ⊢
  --> a : (TT (p + 1) q - TT p q + (TT (p + 1) (q + 1) - TT (p + 1) q - TT p (q + 1) + TT p q) * (Y + 240 - ↑q) - gx) * dx ≤ |TT (p + 1) q - TT p q + (TT (p + 1) (q + 1) - TT (p + 1) q - TT p (q + 1) + TT p q) * (Y + 240 - ↑q) - gx| * e
  --> b : (TT p (q + 1) - TT p q + (TT (p + 1) (q + 1) - TT (p + 1) q - TT p (q + 1) + TT p q) * (X + 240 - ↑p) - gy) * dy ≤ |TT p (q + 1) - TT p q + (TT (p + 1) (q + 1) - TT (p + 1) q - TT p (q + 1) + TT p q) * (X + 240 - ↑p) - gy| * e
  --> c : (TT (p + 1) (q + 1) - TT (p + 1) q - TT p (q + 1) + TT p q) * (dx * dy) ≤ |TT (p + 1) (q + 1) - TT (p + 1) q - TT p (q + 1) + TT p q| * (e * e)
  --> ⊢ (long)
  push_cast; linarith
lemma bk_ok (F : Facts) {i k} (hi : i < nI) (h : ¬5.2 ≤ se i) (hk : k < nK) {dx dy : ℝ} (hx : |dx| ≤ ep i) (hy : |dy| ≤ ep i) :
    interp Tb (rr i * cs k 0 + dx) (rr i * cs k 1 + dy) ≤ bk i k + (gr i k 0 * dx + gr i k 1 * dy) := by
  have f (a) (ha : a < 2) {d} (hd : |d| ≤ ep i) : ∃ p : ℕ, (p = P0 i k a ∨ p = P1 i k a) ∧ ⌊rr i * cs k a + d⌋ = p - 240 := by
    obtain ⟨b, c, e, -⟩ := (F.2.1.2.2.2 i hi).2.2.resolve_left h k hk a ha
    --> b : ↑(P0 i k a) ≤ XX i k a - ep i;  c : XX i k a + ep i < ↑(P1 i k a + 1)
    --> e : P1 i k a ≤ P0 i k a + 1
    unfold XX at b c; push_cast at c
    --> b : ↑(P0 i k a) ≤ rr i * cs k a + 240 - ep i;  c : rr i * cs k a + 240 + ep i < ↑(P1 i k a) + 1
    have ⟨_, _⟩ := abs_le.1 hd
    --> left✝ : -ep i ≤ d;  right✝ : d ≤ ep i
    have : P0 i k a - 240 ≤ ⌊rr i * cs k a + d⌋ := Int.le_floor.2 (by push_cast; /-> ⊢ ↑(P0 i k a) - 240 ≤ rr i * cs k a + d -/ linarith)
    have : ⌊rr i * cs k a + d⌋ < P1 i k a - 239 := Int.floor_lt.2 (by push_cast; /-> ⊢ rr i * cs k a + d < ↑(P1 i k a) - 239 -/ linarith)
    exact ⟨(⌊rr i * cs k a + d⌋ + 240).toNat, by omega, by omega⟩
  obtain ⟨p, a, hp⟩ := f 0 (by simp) hx; obtain ⟨q, b, hq⟩ := f 1 (by simp) hy
  --> p : ℕ;  a : p = P0 i k 0 ∨ p = P1 i k 0;  hp : ⌊rr i * cs k 0 + dx⌋ = ↑p - 240;  q : ℕ
  --> b : q = P0 i k 1 ∨ q = P1 i k 1;  hq : ⌊rr i * cs k 1 + dy⌋ = ↑q - 240
  refine (bl_ok p q _ _ hx hy hp hq).trans (add_le_add (le_trans (a := bq i k p q) (b := bp i k p) ?_ ?_) le_rfl)
  --> ⊢ bq i k p q ≤ bp i k p
  · unfold bp; /-> ⊢ bq i k p q ≤ if P0 i k 1 = P1 i k 1 then bq i k p (P0 i k 1) else max (bq i k p (P0 i k 1)) (bq i k p (P1 i k 1)) -/ split_ifs with e <;> rcases b with rfl | rfl <;> simp [e]
  --> ⊢ bp i k p ≤ bk i k
  · unfold bk; /-> ⊢ bp i k p ≤ if P0 i k 0 = P1 i k 0 then bp i k (P0 i k 0) else max (bp i k (P0 i k 0)) (bp i k (P1 i k 0)) -/ split_ifs with e <;> rcases a with rfl | rfl <;> simp [e]
structure In (i : ℕ) (x s : ℝ) : Prop where
  hi : i < nI
  hx : |x| ≤ 1
  e : s = sm i + sh i * x
  lo : se i ≤ s
  up : s ≤ se (i + 1)
  l0 : 0 ≤ se i
  h0 : 0 < sh i
  m0 : 0 < sm i
lemma locate (f : ℕ → ℝ) {s} (h : f 0 ≤ s) (n) : f n ≤ s ∨ ∃ i < n, f i ≤ s ∧ s ≤ f (i + 1) := by
  induction n with
  | zero => exact .inl h
  | succ n ih =>
    obtain a | ⟨i, a, b⟩ := ih
    · exact (le_total _ _).imp id fun b => ⟨n, by simp, a, b⟩
    · exact .inr ⟨i, by omega, b⟩
lemma cover (F : Facts) {s} (h : 0 ≤ s) : se nI ≤ s ∨ ∃ i x, In i x s := by
  refine (locate se (F.2.1.2.1.trans_le h) nI).imp id fun ⟨i, hi, a, b⟩ => ?_
  --> x✝ : ∃ i < nI, se i ≤ s ∧ s ≤ se (i + 1);  i : ℕ;  hi : i < nI;  a : se i ≤ s;  b : s ≤ se (i + 1)
  --> ⊢ ∃ i x, In i x s
  obtain ⟨c, d, -⟩ := F.2.1.2.2.2 i hi
  --> c : 0 ≤ se i;  d : se i < se (i + 1)
  have e : 0 < sh i := by unfold sh; /-> ⊢ 0 < (se (i + 1) - se i) / 2 -/ linarith
  refine ⟨i, (s - sm i) / sh i, hi, ?_, by field_simp; ring, a, b, c, e, by unfold sm; /-> ⊢ 0 < (se i + se (i + 1)) / 2 -/ linarith⟩
  --> ⊢ |(s - sm i) / sh i| ≤ 1
  rw [abs_div, abs_of_pos e, div_le_one e, abs_le, sm, sh]; /-> ⊢ -((se (i + 1) - se i) / 2) ≤ s - (se i + se (i + 1)) / 2 ∧ s - (se i + se (i + 1)) / 2 ≤ (se (i + 1) - se i) / 2 -/ constructor <;> linarith
lemma per_sum (f : ℤ → ℝ) (K : ℕ) (h : ∀ k, f (K + k) = f k) (m : ℤ) : ∑ k ∈ range K, f (k + m) = ∑ k ∈ range K, f k := by
  have : Function.Periodic (fun m => ∑ k ∈ range K, f (k + m)) 1 := fun m => by
    --> ⊢ (fun m => ∑ k ∈ range K, f (↑k + m)) (m + 1) = (fun m => ∑ k ∈ range K, f (↑k + m)) m
    have := sum_range_succ' (fun k => f (k + m)) K
    --> this : ∑ k ∈ range (K + 1), f (↑k + m) = ∑ k ∈ range K, f (↑(k + 1) + m) + f (↑0 + m)
    simpa [sum_range_succ, h, add_assoc, add_comm m] using this.symm
  simpa using this.int_mul_eq m
lemma circ (F : Facts) {i x y} (I : In i x (nsq y)) (h : ¬5.2 ≤ se i) :
    ∑ k ∈ range nK, interp Tb (rot (2 * π / nK * k) y 0) (rot (2 * π / nK * k) y 1) ≤ G0 i + 10000 * sh i * G1 i * x := by
  have K0 := F.2.1.1
  --> K0 : 0 < nK
  obtain ⟨ρ, φ, r0, y0, y1⟩ : ∃ ρ φ, 0 ≤ ρ ∧ ρ * cos φ = y 0 ∧ ρ * sin φ = y 1 := ⟨_, _, norm_nonneg _, Complex.norm_mul_cos_arg ⟨y 0, y 1⟩, Complex.norm_mul_sin_arg ⟨y 0, y 1⟩⟩
  rw [show nsq y = ρ ^ 2 by rw [nsq, ← y0, ← y1]; linear_combination ρ ^ 2 * sin_sq_add_cos_sq φ] at I
  --> I : In i x (ρ ^ 2)
  obtain ⟨m, η, hη, e⟩ : ∃ (m : ℤ) (η : ℝ), |η| ≤ π / nK ∧ φ = 2 * π / nK * m + η := by
    refine ⟨round (φ / (2 * π / nK)), 2 * π / nK * (φ / (2 * π / nK) - round (φ / (2 * π / nK))), ?_, by field_simp; /-> ⊢ φ * ↑nK = 2 * π * ↑(round (φ * ↑nK / (2 * π))) + (φ * ↑nK - 2 * π * ↑(round (φ * ↑nK / (2 * π)))) -/ ring⟩
    --> ⊢ |2 * π / ↑nK * (φ / (2 * π / ↑nK) - ↑(round (φ / (2 * π / ↑nK))))| ≤ π / ↑nK
    grw [abs_mul, abs_sub_round, abs_of_pos (by positivity)]; apply le_of_eq; /-> ⊢ 2 * π / ↑nK * (1 / 2) = π / ↑nK -/ ring
  have P := per_sum (fun k => interp Tb (rot (2 * π / nK * k) y 0) (rot (2 * π / nK * k) y 1)) nK (fun k => by
    --> k : ℤ  ⊢ interp Tb ((rot (2 * π / ↑nK * ↑(↑nK + k))) y 0) ((rot (2 * π / ↑nK * ↑(↑nK + k))) y 1) = …
    simp only [show 2 * π / nK * (nK + k : ℤ) = 2 * π / nK * k + 2 * π by push_cast; field_simp; ring, rot0, rot1, cos_add_two_pi, sin_add_two_pi]) (-m)
  --> P : ∑ k ∈ range nK, interp Tb ((rot (2 * π / ↑nK * ↑(↑k + -m))) y 0) ((rot (2 * π / ↑nK * ↑(↑k + -m))) y 1) = ∑ k ∈ range nK, interp Tb ((rot (2 * π / ↑nK * ↑↑k)) y 0) ((rot (2 * π / ↑nK * ↑↑k)) y 1)
  simp only [Int.cast_natCast] at P; rw [← P]; clear P
  --> ⊢ ∑ k ∈ range nK, interp Tb ((rot (2 * π / ↑nK * ↑(↑k + -m))) y 0) ((rot (2 * π / ↑nK * ↑(↑k + -m))) y 1) ≤ G0 i + 10000 * sh i * G1 i * x
  have m0 := sqrt_pos.2 I.m0; have m2 := sq_sqrt I.m0.le
  --> m0 : 0 < √(sm i);  m2 : √(sm i) ^ 2 = sm i
  let d1 := 100 * ρ * cos η - rr i; let d2 := 100 * ρ * sin η
  have dd : d1 ^ 2 + d2 ^ 2 = 10000 * ((ρ - √(sm i)) ^ 2 + ρ * √(sm i) * (2 - 2 * cos η)) := by
    simp only [d1, d2, rr]; /-> ⊢ (100 * ρ * cos η - 100 * √(sm i)) ^ 2 + (100 * ρ * sin η) ^ 2 = … -/ linear_combination 10000 * ρ ^ 2 * sin_sq_add_cos_sq η
  have u0 := (sq_nonneg _).trans I.up
  --> u0 : 0 ≤ se (i + 1)
  have de : d1 ^ 2 + d2 ^ 2 ≤ ep i ^ 2 := by
    rw [dd, ep, mul_pow, sq_sqrt (by positivity), ← sq_abs (ρ - _)]
    --> ⊢ 10000 * (|ρ - √(sm i)| ^ 2 + ρ * √(sm i) * (2 - 2 * cos η)) ≤ 100 ^ 2 * ((sh i / (√(se i) + √(sm i))) ^ 2 + se (i + 1) * (π / ↑nK) ^ 2)
    gcongr ?_ * (?_ ^ 2 + ?_ * ?_)
    --> ⊢ 0 ≤ |ρ - √(sm i)| ^ 2 + ρ * √(sm i) * (2 - 2 * cos η)
    · have : 0 ≤ 2 - 2 * cos η := by linarith [cos_le_one η]
      positivity
    --> ⊢ 10000 ≤ 100 ^ 2
    · norm_num
    --> ⊢ |ρ - √(sm i)| ≤ sh i / (√(se i) + √(sm i))
    · grw [le_div_iff₀ (by positivity), sqrt_le_iff.2 ⟨r0, I.lo⟩, ← abs_of_pos (show 0 < ρ + √(sm i) by positivity), ← abs_mul, show (ρ - √(sm i)) * (ρ + √(sm i)) = sh i * x by linarith [I.e], abs_mul, I.hx, abs_of_pos I.h0, mul_one]
    --> ⊢ 0 ≤ 2 - 2 * cos η
    · linarith [cos_le_one η]
    --> ⊢ ρ * √(sm i) ≤ se (i + 1)
    · have : sm i ≤ se (i + 1) := by unfold sm; /-> ⊢ (se i + se (i + 1)) / 2 ≤ se (i + 1) -/ linarith [I.lo, I.up]
      linarith [I.up, sq_nonneg (ρ - √(sm i))]
    --> ⊢ 2 - 2 * cos η ≤ (π / ↑nK) ^ 2
    · grw [← hη, sq_abs]; /-> ⊢ 2 - 2 * cos η ≤ η ^ 2 -/ linarith [one_sub_sq_div_two_le_cos (x := η)]
  have ab {a b} (h : a ^ 2 + b ^ 2 = d1 ^ 2 + d2 ^ 2) : |a| ≤ ep i ∧ |b| ≤ ep i := by
    constructor <;> exact abs_le_of_sq_le_sq (by linarith [sq_nonneg a, sq_nonneg b]) (by unfold ep; positivity)
  refine (sum_le_sum (g := fun k => bk i k + (gr i k 0 * cs k 0 + gr i k 1 * cs k 1) * d1 + (gr i k 1 * cs k 0 - gr i k 0 * cs k 1) * d2) fun k hk => ?_).trans ?_
  --> k : ℕ;  hk : k ∈ range nK
  --> ⊢ … ≤ bk i k + (gr i k 0 * cs k 0 + gr i k 1 * cs k 1) * d1 + (gr i k 1 * cs k 0 - gr i k 0 * cs k 1) * d2
  · have c : cs k 0 ^ 2 + cs k 1 ^ 2 = 1 := cos_sq_add_sin_sq _
    have ⟨a, b⟩ := ab (a := cs k 0 * d1 - cs k 1 * d2) (b := cs k 1 * d1 + cs k 0 * d2) (by linear_combination (d1 ^ 2 + d2 ^ 2) * c)
    --> a : |cs k 0 * d1 - cs k 1 * d2| ≤ ep i;  b : |cs k 1 * d1 + cs k 0 * d2| ≤ ep i
    refine le_trans (le_of_eq ?_) ((bk_ok F I.hi h (mem_range.1 hk) a b).trans_eq (by ring))
    --> ⊢ … = interp Tb (rr i * cs k 0 + (cs k 0 * d1 - cs k 1 * d2)) (rr i * cs k 1 + (cs k 1 * d1 + cs k 0 * d2))
    have t : 2 * π / nK * (k + -m : ℤ) + φ = 2 * π / nK * k + η := by push_cast; /-> ⊢ 2 * π / ↑nK * (↑k + -↑m) + φ = 2 * π / ↑nK * ↑k + η -/ linarith
    have t1 := congrArg cos t; have t2 := congrArg sin t
    --> t1 : cos (2 * π / ↑nK * ↑(↑k + -m) + φ) = cos (2 * π / ↑nK * ↑k + η)
    --> t2 : sin (2 * π / ↑nK * ↑(↑k + -m) + φ) = sin (2 * π / ↑nK * ↑k + η)
    simp only [cos_add, sin_add] at t1 t2
    --> t1 : cos (2 * π / ↑nK * ↑(↑k + -m)) * cos φ - sin (2 * π / ↑nK * ↑(↑k + -m)) * sin φ = cos (2 * π / ↑nK * ↑k) * cos η - sin (2 * π / ↑nK * ↑k) * sin η
    --> t2 : sin (2 * π / ↑nK * ↑(↑k + -m)) * cos φ + cos (2 * π / ↑nK * ↑(↑k + -m)) * sin φ = sin (2 * π / ↑nK * ↑k) * cos η + cos (2 * π / ↑nK * ↑k) * sin η
    simp only [rot0, rot1, ← y0, ← y1, cs, d1, d2, ↓reduceIte, one_ne_zero]
    congr 1
    --> ⊢ 100 * (cos (2 * π / ↑nK * ↑(↑k + -m)) * (ρ * cos φ) - sin (2 * π / ↑nK * ↑(↑k + -m)) * (ρ * sin φ)) = rr i * cos (2 * π / ↑nK * ↑k) + (cos (2 * π / ↑nK * ↑k) * (100 * ρ * cos η - rr i) - sin (2 * π / ↑nK * ↑k) * (100 * ρ * sin η))
    · linear_combination 100 * ρ * t1
    --> ⊢ 100 * (sin (2 * π / ↑nK * ↑(↑k + -m)) * (ρ * cos φ) + cos (2 * π / ↑nK * ↑(↑k + -m)) * (ρ * sin φ)) = rr i * sin (2 * π / ↑nK * ↑k) + (sin (2 * π / ↑nK * ↑k) * (100 * ρ * cos η - rr i) + cos (2 * π / ↑nK * ↑k) * (100 * ρ * sin η))
    · linear_combination 100 * ρ * t2
  --> ⊢ ∑ i_1 ∈ range nK, (bk i i_1 + (gr i i_1 0 * cs i_1 0 + gr i i_1 1 * cs i_1 1) * d1 + (gr i i_1 1 * cs i_1 0 - gr i i_1 0 * cs i_1 1) * d2) ≤ G0 i + 10000 * sh i * G1 i * x
  · rw [sum_add_distrib, sum_add_distrib, ← sum_mul, ← sum_mul, G0, if_neg h]
    --> ⊢ ∑ x ∈ range nK, bk i x + (∑ i_1 ∈ range nK, …) * d1 + (∑ i_1 ∈ range nK, …) * d2 ≤ ∑ k ∈ range nK, bk i k + |G1 i| * ep i ^ 2 + |∑ k ∈ range nK, (gr i k 1 * cs k 0 - gr i k 0 * cs k 1)| * ep i + 10000 * sh i * G1 i * x
    have r1 : 0 < rr i := by unfold rr; /-> ⊢ 0 < 100 * √(sm i) -/ positivity
    rw [show ∑ k ∈ range nK, (gr i k 0 * cs k 0 + gr i k 1 * cs k 1) = G1 i * (2 * rr i) by rw [G1, if_neg h, div_mul_cancel₀ _ (by positivity)]]
    --> ⊢ ∑ x ∈ range nK, bk i x + G1 i * (2 * rr i) * d1 + … ≤ …
    have : 2 * rr i * d1 - 10000 * sh i * x = -(d1 ^ 2 + d2 ^ 2) := by rw [dd]; simp only [d1, rr]; /-> ⊢ 2 * (100 * √(sm i)) * (100 * ρ * cos η - 100 * √(sm i)) - 10000 * sh i * x = -(10000 * ((ρ - √(sm i)) ^ 2 + ρ * √(sm i) * (2 - 2 * cos η))) -/ linarith [I.e]
    have a : |2 * rr i * d1 - 10000 * sh i * x| ≤ ep i ^ 2 := by rwa [this, abs_neg, abs_of_nonneg (by positivity)]
    linarith [le_am a (G1 i), le_am (ab rfl).2 (∑ k ∈ range nK, (gr i k 1 * cs k 0 - gr i k 0 * cs k 1))]

def Enc (f : ℕ → ℝ) (x y : ℝ) : Prop := |y - f 0 - f 1 * x| ≤ f 2
@[simp] lemma tr0 (a b c) : tr 0 a b c = a := rfl
@[simp] lemma tr1 (a b c) : tr 1 a b c = b := rfl
@[simp] lemma tr2 (a b c) : tr 2 a b c = c := rfl
lemma aadd {a b c d : ℝ} (h : |a| ≤ c) (k : |b| ≤ d) : |a + b| ≤ c + d := (abs_add_le ..).trans (add_le_add h k)
lemma amul {a b c d : ℝ} (h : |a| ≤ c) (k : |b| ≤ d) : |a * b| ≤ c * d := norm_mul_le_of_le (a₁ := a) h k
lemma acm {b d : ℝ} (a) (k : |b| ≤ d) : |a * b| ≤ |a| * d := amul le_rfl k
lemma acg {a b c d : ℝ} (h : |a| ≤ c) (e : a = b) (k : c = d) : |b| ≤ d := by rwa [← e, ← k]
namespace Enc
variable {f g : ℕ → ℝ} {x y z : ℝ}
lemma cg (h : Enc f x y) (e : y = z) : Enc f x z := e ▸ h
lemma add (h : Enc f x y) (k : Enc g x z) : Enc (fun k => f k + g k) x (y + z) := acg (aadd h k) (by ring) rfl
lemma smul (h : Enc f x y) (c : ℝ) (k : 0 ≤ c := by norm_num) : Enc (fun k => c * f k) x (c * y) := acg (acm c h) (by ring) (by rw [abs_of_nonneg k])
lemma mul (h : Enc f x y) (k : Enc g x z) (hx : |x| ≤ 1) : Enc (fun k => ml k (f 0) (f 1) (f 2) (g 0) (g 1) (g 2)) x (y * z) := by
  have l (f : ℕ → ℝ) := aadd (le_refl |f 0|) (acm (f 1) hx)
  --> l : ∀ (f : ℕ → ℝ), |f 0 + f 1 * x| ≤ |f 0| + |f 1| * 1
  refine acg (aadd (aadd (acm (f 1 * g 1) (amul hx hx)) (amul (l f) k)) (amul h (aadd (l g) k))) ?_ ?_ <;> simp only [ml, tr0, tr1, tr2] <;> ring
lemma lin (a b x) : Enc (fun k => tr k a b 0) x (a + b * x) := by simp [Enc]
lemma le (h : Enc f x y) (k : Enc g x z) (hx : |x| ≤ 1) (e : 0 ≤ gap (f 0) (f 1) (f 2) (g 0) (g 1) (g 2)) : y ≤ z := by
  unfold gap at e; /-> e : 0 ≤ g 0 - f 0 - |f 1 - g 1| - f 2 - g 2 -/ linarith [(abs_le.1 h).2, (abs_le.1 k).1, le_am hx (f 1 - g 1)]
lemma mls (h : Enc f x y) {i s} (I : In i x s) : Enc (fun k => ms i k (f 0) (f 1) (f 2)) x (s * y) := ((lin _ _ _).cg I.e.symm).mul h I.hx
end Enc
lemma tt_pos (j) : 0 < tt j := by unfold tt sg; /-> ⊢ 0 < 1 / (4 * ((↑(sig j) + 2) / 100)) -/ positivity
lemma gs_enc {i x s} (I : In i x s) (J) (c : ℕ → ℝ) (o : ℕ → ℕ) :
    Enc (fun k => if k < 2 then ∑ j ∈ range J, c j * TY i k (o j) else ∑ l ∈ range (od i), |∑ j ∈ range J, c j * TY i (l + 2) (o j)| + ∑ j ∈ range J, |c j| * TR i (o j)) x (∑ j ∈ range J, c j * exp (-tt (o j) * s)) := by
  have a (j) : |exp (-tt j * s) - ∑ k ∈ range (od i + 2), TY i k j * x ^ k| ≤ TR i j := by
    have t (y : ℝ) (n) : |exp y - ∑ m ∈ range n, y ^ m / m.factorial| ≤ |y| ^ n * exp |y| := by
      exact_mod_cast Complex.norm_exp_sub_sum_le_norm_mul_exp y n
    have p := mul_pos (tt_pos j) I.h0
    --> p : 0 < tt j * sh i
    have b : |-tt j * sh i * x| ≤ tt j * sh i := acg (acm _ I.hx) rfl (by rw [neg_mul, abs_neg, abs_of_pos p, mul_one])
    refine acg (acm (EX i j) ((t (-tt j * sh i * x) (od i + 2)).trans (show _ ≤ (tt j * sh i) ^ (od i + 2) * exp (tt j * sh i) by gcongr))) ?_ ?_
    --> ⊢ EX i j * (rexp (-tt j * sh i * x) - ∑ m ∈ range (od i + 2), (-tt j * sh i * x) ^ m / ↑m.factorial) = …
    · rw [mul_sub, mul_sum]; congr 1
      --> ⊢ EX i j * rexp (-tt j * sh i * x) = rexp (-tt j * s)
      · rw [EX, ← exp_add, I.e]; congr 1; /-> ⊢ -tt j * sm i + -tt j * sh i * x = -tt j * (sm i + sh i * x) -/ ring
      --> ⊢ ∑ i_1 ∈ range (od i + 2), EX i j * ((-tt j * sh i * x) ^ i_1 / ↑i_1.factorial) = …
      · exact sum_congr rfl fun k hk => by rw [TY, if_pos (mem_range.1 hk), mul_pow]; /-> k : ℕ;  hk : k ∈ range (od i + 2)  ⊢ EX i j * ((-tt j * sh i) ^ k * x ^ k / ↑k.factorial) = EX i j * ((-tt j * sh i) ^ k / ↑k.factorial) * x ^ k -/ ring
    --> ⊢ |EX i j| * ((tt j * sh i) ^ (od i + 2) * rexp (tt j * sh i)) = TR i j
    · rw [EX, abs_exp, mul_left_comm, ← exp_add, mul_comm, TR]; congr 2; unfold sm sh; /-> ⊢ -tt j * ((se i + se (i + 1)) / 2) + tt j * ((se (i + 1) - se i) / 2) = -tt j * se i -/ ring
  have asum (J) {f g : ℕ → ℝ} (h : ∀ j, |f j| ≤ g j) : |∑ j ∈ range J, f j| ≤ ∑ j ∈ range J, g j := (abs_sum_le_sum_abs ..).trans (sum_le_sum fun j _ => h j)
  have xp (k : ℕ) : |x ^ k| ≤ 1 := by rw [abs_pow]; /-> ⊢ |x| ^ k ≤ 1 -/ exact pow_le_one₀ (abs_nonneg _) I.hx
  refine acg (aadd (asum (od i) fun l => acm (∑ j ∈ range J, c j * TY i (l + 2) (o j)) (xp (l + 2))) (asum J fun j => acm (c j) (a (o j)))) ?_ (by simp)
  --> ⊢ ∑ j ∈ range (od i), (∑ j_1 ∈ range J, c j_1 * TY i (j + 2) (o j_1)) * x ^ (j + 2) + ∑ j ∈ range J, c j * (rexp (-tt (o j) * s) - ∑ k ∈ range (od i + 2), TY i k (o j) * x ^ k) = ∑ j ∈ range J, c j * rexp (-tt (o j) * s) - … 0 - (fun k => if k < 2 then ∑ j ∈ range J, c j * TY i k (o j) else ∑ l ∈ range (od i), |∑ j ∈ range J, c j * TY i (l + 2) (o j)| + ∑ j ∈ range J, |c j| * TR i (o j)) 1 * x
  simp only [mul_sub, sum_sub_distrib, mul_sum, ← mul_assoc]
  --> ⊢ … + (∑ x ∈ range J, c x * rexp (-tt (o x) * s) - ∑ x_1 ∈ range J, ∑ x_2 ∈ range (od i + 2), c x_1 * TY i x_2 (o x_1) * x ^ x_2) = (… - if 0 < 2 then ∑ j ∈ range J, c j * TY i 0 (o j) else …) - (if 1 < 2 then ∑ j ∈ range J, c j * TY i 1 (o j) else …) * x
  rw [sum_comm]; simp only [← sum_mul]; simp [sum_range_succ']; /-> ⊢ … + (∑ x ∈ range J, c x * rexp (-(tt (o x) * s)) - (∑ k ∈ range (od i), (∑ i_1 ∈ range J, c i_1 * TY i (k + 1 + 1) (o i_1)) * x ^ (k + 1 + 1) + (∑ x ∈ range J, c x * TY i 1 (o x)) * x + ∑ i_1 ∈ range J, c i_1 * TY i 0 (o i_1))) = ∑ x ∈ range J, c x * rexp (-(tt (o x) * s)) - ∑ j ∈ range J, c j * TY i 0 (o j) - (∑ j ∈ range J, c j * TY i 1 (o j)) * x -/ ring
def ta (a : ℕ) : ℝ := (tau a + 1) / 100
def Kn (n v w : ℕ) := Kern nA ta (pc n v) (pc n w)
lemma Kn_eq (F : Facts) (n v w m s) : Kn n v w m s = ∑ j ∈ range nJ, KC n v w m j * exp (-tt j * s) := by
  simp only [KC, sum_mul, Kn, Kern, sum_comm (s := range nJ) (t := range nA)]
  --> ⊢ ∑ a ∈ range nA, ∑ b ∈ range nA, pc n v a * pc n w b * G2 (ta a + ta b) m s = ∑ x ∈ range nA, ∑ y ∈ range nA, ∑ x_1 ∈ range nJ, (if idx x y = x_1 then pc n v x * pc n w y else 0) * ((-tt x_1) ^ m / (4 * π * sg x_1)) * rexp (-tt x_1 * s)
  refine sum_congr rfl fun a ha => sum_congr rfl fun b hb => ?_
  --> a : ℕ;  ha : a ∈ range nA;  b : ℕ;  hb : b ∈ range nA
  --> ⊢ … = ∑ x ∈ range nJ, (if idx a b = x then pc n v a * pc n w b else 0) * ((-tt x) ^ m / (4 * π * sg x)) * rexp (-tt x * s)
  have ⟨h, k⟩ := F.2.2.1.1 a (mem_range.1 ha) b (mem_range.1 hb)
  --> h : idx a b < nJ;  k : sig (idx a b) = tau a + tau b
  simp only [ite_mul, zero_mul, sum_ite_eq, mem_range, h, if_true]
  --> ⊢ … = pc n v a * pc n w b * ((-tt (idx a b)) ^ m / (4 * π * sg (idx a b))) * rexp (-tt (idx a b) * s)
  rw [show ta a + ta b = sg (idx a b) by simp [ta, sg, k]; ring, G2, tt, ← mul_assoc]
def cub (k : ℝ) : ℕ → ℝ → ℝ
  | 0, s => 1 * max (k - s) 0 ^ 3
  | 1, s => -3 * max (k - s) 0 ^ 2
  | _, s => 6 * max (k - s) 0 ^ 1
lemma cub_sm (k) : Sm 2 (cub k) := by
  have b (c : ℝ) (n : ℕ) : Bd fun s => c * max (k - s) 0 ^ n := ⟨by fun_prop, |c| * max (k - 0) 0 ^ n, fun s hs => acm _ (by rw [abs_of_nonneg (by positivity)]; /-> c : ℝ;  n : ℕ;  s : ℝ;  hs : 0 ≤ s  ⊢ max (k - s) 0 ^ n ≤ max (k - 0) 0 ^ n -/ gcongr)⟩
  have d (n : ℕ) : ∀ t : ℝ, HasDerivAt (fun t : ℝ => max t 0 ^ (n + 2)) ((n + 2) * max t 0 ^ (n + 1)) t := by
    refine hasDerivAt_of_hasDerivAt_of_ne' (x := 0) (fun t ht => ?_) (by fun_prop) (by fun_prop)
    --> t : ℝ;  ht : t ≠ 0
    rcases ht.lt_or_gt with h | h
    --> h : t < 0
    · exact ((hasDerivAt_const t 0).congr_of_eventuallyEq ((gt_mem_nhds h).mono fun y hy => by simp [hy.le])).congr_deriv (by simp [h.le])
    --> h : 0 < t
    · exact ((hasDerivAt_pow (n + 2) t).congr_of_eventuallyEq ((lt_mem_nhds h).mono fun y hy => by simp [hy.le])).congr_deriv (by simp [h.le])
  have e (c n s) := ((d n _).comp s ((hasDerivAt_id' s).const_sub k)).const_mul c
  --> e : ∀ (c : ℝ) (n : ℕ) (s : ℝ), HasDerivAt (fun y => c * ((fun t => max t 0 ^ (n + 2)) ∘ fun x => k - x) y) (c * ((↑n + 2) * max (k - s) 0 ^ (n + 1) * -1)) s
  refine ⟨fun m hm => ?_, fun m hm s => ?_⟩ <;> interval_cases m
  --> m : ℕ;  hm : 0 ≤ 2  ⊢ Bd (cub k 0)
  exacts [b _ 3, b _ 2, b _ 1, (e 1 1 s).congr_deriv (by norm_num [cub]), (e (-3) 0 s).congr_deriv (by norm_num [cub]; /-> s : ℝ;  hm : 1 < 2  ⊢ 3 * (2 * max (k - s) 0) = 6 * max (k - s) 0 -/ ring)]
def sk : ℕ → ℝ → ℝ
  | 0, s => slk s
  | 1, s => -2 * s / (1 + s * s) * slk s
  | _, s => (6 * s * s - 2) / (1 + s * s) ^ 2 * slk s
lemma sk_p (s : ℝ) : 0 < 1 + s * s := by nlinarith
lemma slk_p (s) : 0 < slk s := one_div_pos.2 (sk_p s)
lemma slk_m {a b} (h : 0 ≤ a) (k : a ≤ b) : slk b ≤ slk a := one_div_le_one_div_of_le (sk_p a) (by nlinarith)
lemma sk_b {a b c : ℝ} (s) (h : 0 < b) (k : -(c * b) ≤ a) (l : a ≤ c * b) : |a / b * slk s| ≤ c * slk s :=
  amul (by rw [abs_div, abs_of_pos h, div_le_iff₀ h]; exact abs_le.2 ⟨k, l⟩) (abs_of_pos (slk_p s)).le
lemma sk1 (s) : |sk 1 s| ≤ slk s := (sk_b s (sk_p s) (by linarith [sq_nonneg (s - 1)]) (by linarith [sq_nonneg (s + 1)])).trans_eq (one_mul _)
lemma sk2 {s} (h : 0 ≤ s) : |s * sk 2 s| ≤ 3 * slk s := by
  simp only [sk, ← mul_assoc, ← mul_div_assoc]
  --> ⊢ |s * (6 * s * s - 2) / (1 + s * s) ^ 2 * slk s| ≤ 3 * slk s
  apply sk_b s (by positivity) <;> linarith [sq_nonneg (s - 1), sq_nonneg (s * s - s), sq_nonneg (s * s + s), sq_nonneg s]
lemma sk_sm : Sm 2 sk := by
  have p (s) := (sk_p s).ne'
  --> p : ∀ (s : ℝ), 1 + s * s ≠ 0
  have d0 (s : ℝ) := ((hasDerivAt_id' s).fun_mul (hasDerivAt_id' s)).const_add 1
  --> d0 : ∀ (s : ℝ), HasDerivAt (fun x => 1 + x * x) (1 * s + s * 1) s
  have d1 (s) : HasDerivAt slk (sk 1 s) s := ((hasDerivAt_const s 1).fun_div (d0 s) (p s)).congr_deriv (by simp only [sk, slk]; field_simp; /-> s : ℝ  ⊢ 0 * (1 + s ^ 2) - s * (1 + 1) = -(s * 2) -/ ring)
  have d2 (s) : HasDerivAt (sk 1) (sk 2 s) s := ((((hasDerivAt_id' s).const_mul (-2)).fun_div (d0 s) (p s)).fun_mul (d1 s)).congr_deriv (by simp only [sk, slk]; field_simp; /-> s : ℝ  ⊢ 2 * (-(1 + s ^ 2) - -(s ^ 2 * (1 + 1)) + 2 * s ^ 2) = s ^ 2 * 6 - 2 -/ ring)
  have c : Continuous slk := continuous_iff_continuousAt.2 fun s => (d1 s).continuousAt
  refine ⟨fun m hm => ?_, fun m hm => ?_⟩ <;> interval_cases m
  --> m : ℕ;  hm : 0 ≤ 2  ⊢ Bd (sk 0)
  · exact ⟨c, _, fun s hs => (abs_of_pos (slk_p s)).le.trans (slk_m le_rfl hs)⟩
  --> m : ℕ;  hm : 1 ≤ 2  ⊢ Bd (sk 1)
  · exact ⟨continuous_iff_continuousAt.2 fun s => (d2 s).continuousAt, _, fun s hs => (sk1 s).trans (slk_m le_rfl hs)⟩
  --> m : ℕ;  hm : 2 ≤ 2  ⊢ Bd (sk 2)
  · refine ⟨Continuous.mul (.div (by fun_prop) (by fun_prop) fun s => pow_ne_zero _ (p s)) c, 6 * slk 0, fun s hs => (sk_b (c := 6) s (by positivity) ?_ ?_).trans ?_⟩ <;> linarith [slk_m le_rfl hs, sq_nonneg s, sq_nonneg (s * s)]
  --> m : ℕ;  hm : 0 < 2  ⊢ ∀ (s : ℝ), HasDerivAt (sk 0) (sk (0 + 1) s) s
  exacts [d1, d2]
def VV (n m : ℕ) (s : ℝ) := ∑ j ∈ range nS, sc n j * cub (se (kn j)) m s + sl n * sk m s
lemma VV_sm (n) : Sm 2 (VV n) := (Sm.sum _ fun _ => (cub_sm _).mul _).add (sk_sm.mul _)
lemma se_m (F : Facts) {i j} (h : i ≤ j) (k : j ≤ nI) : se i ≤ se j := by
  induction j, h using Nat.le_induction with
  --> k : i ≤ nI  ⊢ se i ≤ se i
  | base => rfl
  --> ih : j ≤ nI → se i ≤ se j;  k : j + 1 ≤ nI  ⊢ se i ≤ se (j + 1)
  | succ j _ ih => exact (ih (by omega)).trans (F.2.1.2.2.2 j k).2.1.le
lemma VV_enc (F : Facts) {i x s} (I : In i x s) (n) : Enc (V0 i n) x (VV n 0 s) ∧ Enc (V1 i n) x (VV n 1 s) ∧ Enc (V2 i n) x (s * VV n 2 s) := by
  have m (j) (hj : j ∈ range nS) : max (se (kn j) - s) 0 = if i < kn j then se (kn j) - sm i - sh i * x else 0 := by
    split_ifs with h
    --> h : i < kn j  ⊢ max (se (kn j) - s) 0 = se (kn j) - sm i - sh i * x
    · rw [max_eq_left (by linarith [I.up, se_m F (i := i + 1) h (F.2.2.1.2.1 j (mem_range.1 hj))]), I.e]; /-> ⊢ se (kn j) - (sm i + sh i * x) = se (kn j) - sm i - sh i * x -/ ring
    --> h : ¬i < kn j  ⊢ max (se (kn j) - s) 0 = 0
    · exact max_eq_right (by linarith [I.lo, se_m F (not_lt.1 h) I.hi.le])
  have ⟨e0, e1, e2⟩ : VV n 0 s = mom i n 3 - 3 * sh i * x * mom i n 2 + 3 * (sh i * x) ^ 2 * mom i n 1 - (sh i * x) ^ 3 * mom i n 0 + sl n * slk s ∧
      VV n 1 s = -3 * mom i n 2 + 6 * sh i * x * mom i n 1 - 3 * (sh i * x) ^ 2 * mom i n 0 + sl n * sk 1 s ∧ VV n 2 s = 6 * mom i n 1 - 6 * sh i * x * mom i n 0 + sl n * sk 2 s := by
    refine ⟨?_, ?_, ?_⟩ <;> simp only [VV, mom, mul_sum, ← sum_add_distrib, ← sum_sub_distrib] <;> refine congrArg₂ _ (sum_congr rfl fun j hj => ?_) rfl <;> simp only [cub, m j hj] <;> split_ifs <;> ring
  have a := slk_m I.l0 I.lo; have b := slk_m (I.l0.trans I.lo) I.up
  --> a : slk s ≤ slk (se i);  b : slk (se (i + 1)) ≤ slk s
  have x2 := amul I.hx I.hx
  --> x2 : |x * x| ≤ 1 * 1
  refine ⟨?_, ?_, ?_⟩
  --> ⊢ Enc (V0 i n) x (VV n 0 s)
  · have c : |slk s - slk (se i)| ≤ slk (se i) - slk (se (i + 1)) := abs_le.2 ⟨by linarith, by linarith⟩
    refine acg (aadd (aadd (acm (3 * sh i ^ 2 * mom i n 1) x2) (acm (-(sh i ^ 3 * mom i n 0)) (amul x2 I.hx))) (acm (sl n) c)) ?_ ?_ <;> simp only [e0, V0, tr0, tr1, tr2, abs_neg] <;> ring
  --> ⊢ Enc (V1 i n) x (VV n 1 s)
  · refine acg (aadd (acm (-(3 * sh i ^ 2 * mom i n 0)) x2) (acm (sl n) ((sk1 s).trans a))) ?_ ?_ <;> simp only [e1, V1, tr0, tr1, tr2, abs_neg] <;> ring
  --> ⊢ Enc (V2 i n) x (s * VV n 2 s)
  · have c : Enc (fun k => tr k 0 0 (|sl n| * (3 * slk (se i)))) x (sl n * (s * sk 2 s)) := acg (acm (d := 3 * slk (se i)) (sl n) ((sk2 (I.l0.trans I.lo)).trans (by linarith))) (by simp) rfl
    exact (((Enc.lin (6 * mom i n 1) (-6 * sh i * mom i n 0) x).mls I).add c).cg (by rw [e2]; /-> ⊢ s * (6 * mom i n 1 + -6 * sh i * mom i n 0 * x) + sl n * (s * sk 2 s) = s * (6 * mom i n 1 - 6 * sh i * x * mom i n 0 + sl n * sk 2 s) -/ ring)
lemma VV_tail (F : Facts) {s} (h : se nI ≤ s) (n m) : VV n m s = sl n * sk m s := by
  rw [VV, sum_eq_zero, zero_add]
  --> ⊢ ∀ x ∈ range nS, sc n x * cub (se (kn x)) m s = 0
  intro j hj
  --> j : ℕ;  hj : j ∈ range nS  ⊢ sc n j * cub (se (kn j)) m s = 0
  have := (se_m F (F.2.2.1.2.1 j (mem_range.1 hj)) le_rfl).trans h
  --> this : se (kn j) ≤ s
  rcases m with _ | _ | m <;> simp [cub, this]
lemma gs_tail (F : Facts) {s e} (h : se nI ≤ s) {J} {c : ℕ → ℝ} {o : ℕ → ℕ} (k : ∑ j ∈ range J, |c j| * ((Nat.factorial 20 : ℝ) / tt (o j) ^ 20) ≤ e / 2 * se nI ^ 16) (he : 0 ≤ e) (p) (hp : p ≤ 2) :
    |s ^ p * ∑ j ∈ range J, c j * exp (-tt (o j) * s)| ≤ e * slk s := by
  have := F.2.1.2.2.1
  --> this : 6 ≤ se nI
  have s1 : 1 ≤ s := by linarith
  have a : |∑ j ∈ range J, c j * exp (-tt (o j) * s)| ≤ e / 2 * se nI ^ 16 / s ^ 20 := by
    grw [← k, abs_sum_le_sum_abs, sum_div]
    --> ⊢ ∑ i ∈ range J, |c i * rexp (-tt (o i) * s)| ≤ ∑ i ∈ range J, |c i| * (↑(Nat.factorial 20) / tt (o i) ^ 20) / s ^ 20
    refine sum_le_sum fun j _ => ?_
    --> j : ℕ;  x✝ : j ∈ range J
    --> ⊢ |c j * rexp (-tt (o j) * s)| ≤ |c j| * (↑(Nat.factorial 20) / tt (o j) ^ 20) / s ^ 20
    have := tt_pos (o j)
    --> this : 0 < tt (o j)
    grw [abs_mul, abs_exp, neg_mul, exp_neg, ← pow_div_factorial_le_exp (tt (o j) * s) (by positivity) 20]
    --> ⊢ |c j| * ((tt (o j) * s) ^ 20 / ↑(Nat.factorial 20))⁻¹ ≤ |c j| * (↑(Nat.factorial 20) / tt (o j) ^ 20) / s ^ 20
    apply le_of_eq; /-> ⊢ |c j| * ((tt (o j) * s) ^ 20 / ↑(Nat.factorial 20))⁻¹ = |c j| * (↑(Nat.factorial 20) / tt (o j) ^ 20) / s ^ 20 -/ field_simp
  grw [abs_mul, a, abs_of_pos (by positivity), h, pow_le_pow_right₀ s1 hp, slk, show 1 + s * s ≤ 2 * s ^ 2 by nlinarith]
  --> ⊢ s ^ 2 * (e / 2 * s ^ 16 / s ^ 20) ≤ e * (1 / (2 * s ^ 2))
  apply le_of_eq; /-> ⊢ s ^ 2 * (e / 2 * s ^ 16 / s ^ 20) = e * (1 / (2 * s ^ 2)) -/ field_simp
lemma step_ok (F : Facts) {n} (hn : n < nT) (s) (hs : 0 ≤ s) : VV n 0 s + Phi (Kn n 0 0) (Kn n 1 0) (Kn n 1 1) (VV (n + 1)) s ≤ VV (n + 1) 0 s := by
  rw [Phi, show Kn n 1 1 1 0 = C0 n by simp [Kn_eq F, C0]]
  --> ⊢ VV n 0 s + (Kn n 0 0 0 s + 8 * Kn n 1 0 1 s + 32 * Kn n 1 1 2 s + s * (8 * Kn n 1 0 2 s + 64 * Kn n 1 1 3 s + s * (16 * Kn n 1 1 4 s)) + 8 * (Kn n 1 1 1 s - C0 n + s * Kn n 1 1 2 s) * VV (n + 1) 1 s + 8 * (Kn n 1 1 1 s - C0 n + 2 * (s * Kn n 1 1 2 s)) * (s * VV (n + 1) 2 s)) ≤ VV (n + 1) 0 s
  obtain h | ⟨i, x, I⟩ := cover F hs
  --> h : se nI ≤ s
  · have ⟨a, b⟩ := F.2.2.2.1.1 n hn
    --> a : 1e-15 + sl n + 32 * |C0 n| * sl (n + 1) ≤ sl (n + 1)
    --> b : ∀ v < 2, ∀ w < 2, ∀ m < 5, ∑ j ∈ range nJ, |KC n v w m j| * (↑(Nat.factorial 20) / tt j ^ 20) ≤ 1e-20 / 2 * se nI ^ 16
    have k (v w m p) (H : v < 2 ∧ w < 2 ∧ m < 5 ∧ p ≤ 2 := by simp) := gs_tail F h (b v H.1 w H.2.1 m H.2.2.1) (by norm_num) p H.2.2.2
    --> k : ∀ (v w m p : ℕ), autoParam (v < 2 ∧ w < 2 ∧ m < 5 ∧ p ≤ 2) step_ok._auto_1_5 → |s ^ p * ∑ j ∈ range nJ, KC n v w m j * rexp (-tt j * s)| ≤ 1e-20 * slk s
    simp only [← Kn_eq F] at k
    --> k : ∀ (v w m p : ℕ), … → |s ^ p * Kn n v w m s| ≤ 1e-20 * slk s
    simp only [VV_tail F h]
    --> ⊢ sl n * sk 0 s + (… + … * (sl (n + 1) * sk 1 s) + … * (s * (sl (n + 1) * sk 2 s))) ≤ sl (n + 1) * sk 0 s
    have ⟨l0, l1⟩ := F.2.2.1.2.2 (n + 1) (by omega)
    --> l0 : 0 ≤ sl (n + 1);  l1 : sl (n + 1) ≤ 1
    have p0 := slk_p s
    --> p0 : 0 < slk s
    have p1 : slk s ≤ 1 := (slk_m le_rfl hs).trans (by simp [slk])
    have q (c : ℝ) (hc : |c| ≤ 2) : |Kn n 1 1 1 s - C0 n + c * (s * Kn n 1 1 2 s)| ≤ |C0 n| + 3e-20 :=
      (acg (aadd (aadd (k 1 1 1 0 (by simp)) (abs_neg (C0 n)).le) (amul hc (k 1 1 2 1 (by simp)))) (by ring) rfl).trans (by linarith)
    have u (v w m p H) := (abs_le.1 (k v w m p H)).2
    --> u : ∀ (v w m p : ℕ), v < 2 ∧ w < 2 ∧ m < 5 ∧ p ≤ 2 → s ^ p * Kn n v w m s ≤ 1e-20 * slk s
    have q1 := (abs_le.1 (amul (q 1 (by simp)) (acm (sl (n + 1)) (sk1 s)))).2
    --> q1 : (Kn n 1 1 1 s - C0 n + 1 * (s * Kn n 1 1 2 s)) * (sl (n + 1) * sk 1 s) ≤ (|C0 n| + 3e-20) * (|sl (n + 1)| * slk s)
    have q2 := (abs_le.1 (amul (q 2 (by simp)) (acm (sl (n + 1)) (sk2 hs)))).2
    --> q2 : (Kn n 1 1 1 s - C0 n + 2 * (s * Kn n 1 1 2 s)) * (sl (n + 1) * (s * sk 2 s)) ≤ (|C0 n| + 3e-20) * (|sl (n + 1)| * (3 * slk s))
    rw [abs_of_nonneg l0] at q1 q2
    --> q1 : … ≤ (|C0 n| + 3e-20) * (sl (n + 1) * slk s)
    --> q2 : … ≤ (|C0 n| + 3e-20) * (sl (n + 1) * (3 * slk s))
    rw [show sk 0 s = slk s from rfl]
    --> ⊢ sl n * slk s + … ≤ sl (n + 1) * slk s
    linarith [u 0 0 0 0 (by simp), u 1 0 1 0 (by simp), u 1 0 2 1 (by simp), u 1 1 2 0 (by simp), u 1 1 3 1 (by simp), u 1 1 4 2 (by simp), mul_le_mul_of_nonneg_right a p0.le, mul_le_mul_of_nonneg_right l1 p0.le]
  --> i : ℕ;  x : ℝ;  I : In i x s
  · have k (f) : Enc (KK i n f) x (Kn n (if f = 0 then 0 else 1) (if f < 3 then 0 else 1) (if f < 3 then f else f - 2) s) := (gs_enc I nJ _ id).cg (Kn_eq F ..).symm
    have l (f) : Enc (SK i n f) x _ := (k f).mls I
    --> l : ∀ (f : ℕ), Enc (SK i n f) x (s * Kn n (if f = 0 then 0 else 1) (if f < 3 then 0 else 1) (if f < 3 then f else f - 2) s)
    have q1 : Enc (Q1 i n) x _ := (((k 2).smul 8).add ((k 5).smul 64)).add ((l 6).smul 16)
    --> q1 : Enc (Q1 i n) x (8 * Kn n (if 2 = 0 then 0 else 1) (if 2 < 3 then 0 else 1) (if 2 < 3 then 2 else 2 - 2) s + 64 * Kn n (if 5 = 0 then 0 else 1) (if 5 < 3 then 0 else 1) (if 5 < 3 then 5 else 5 - 2) s + 16 * (s * Kn n (if 6 = 0 then 0 else 1) (if 6 < 3 then 0 else 1) (if 6 < 3 then 6 else 6 - 2) s))
    have q2 : Enc (Q2 i n) x _ := ((k 3).add (.lin (-C0 n) 0 x)).add (l 4)
    --> q2 : Enc (Q2 i n) x (Kn n (if 3 = 0 then 0 else 1) (if 3 < 3 then 0 else 1) (if 3 < 3 then 3 else 3 - 2) s + (-C0 n + 0 * x) + s * Kn n (if 4 = 0 then 0 else 1) (if 4 < 3 then 0 else 1) (if 4 < 3 then 4 else 4 - 2) s)
    have q3 : Enc (Q3 i n) x _ := q2.add (l 4)
    --> q3 : Enc (Q3 i n) x (Kn n (if 3 = 0 then 0 else 1) (if 3 < 3 then 0 else 1) (if 3 < 3 then 3 else 3 - 2) s + (-C0 n + 0 * x) + s * Kn n (if 4 = 0 then 0 else 1) (if 4 < 3 then 0 else 1) (if 4 < 3 then 4 else 4 - 2) s + s * Kn n (if 4 = 0 then 0 else 1) (if 4 < 3 then 0 else 1) (if 4 < 3 then 4 else 4 - 2) s)
    have ⟨v0, v1, v2⟩ := VV_enc F I (n + 1)
    --> v0 : Enc (V0 i (n + 1)) x (VV (n + 1) 0 s);  v1 : Enc (V1 i (n + 1)) x (VV (n + 1) 1 s)
    --> v2 : Enc (V2 i (n + 1)) x (s * VV (n + 1) 2 s)
    have p : Enc (PH i n) x _ := ((((((VV_enc F I n).1.add (k 0)).add ((k 1).smul 8)).add ((k 4).smul 32)).add (q1.mls I)).add ((q2.mul v1 I.hx).smul 8)).add ((q3.mul v2 I.hx).smul 8)
    have := p.le v0 I.hx (F.2.2.2.2.2.1 i I.hi n hn)
    norm_num at this; /-> this : VV n 0 s + Kn n 0 0 0 s + 8 * Kn n 1 0 1 s + 32 * Kn n 1 1 2 s + s * (8 * Kn n 1 0 2 s + 64 * Kn n 1 1 3 s + 16 * (s * Kn n 1 1 4 s)) + 8 * ((Kn n 1 1 1 s + -C0 n + s * Kn n 1 1 2 s) * VV (n + 1) 1 s) + 8 * ((Kn n 1 1 1 s + -C0 n + s * Kn n 1 1 2 s + s * Kn n 1 1 2 s) * (s * VV (n + 1) 2 s)) ≤ VV (n + 1) 0 s -/ linarith
lemma good0 (F : Facts) : Good (VV 0 0) val0 := by
  have K0 := F.2.1.1
  --> K0 : 0 < nK
  refine (cert F).good ((VV_sm 0).b 0 (by simp)) K0 (fun k => 2 * π / nK * k) fun y => ?_
  --> y : Pt
  --> ⊢ ∑ k ∈ range nK, interp Tb ((rot (2 * π / ↑nK * ↑k)) y 0) ((rot (2 * π / ↑nK * ↑k)) y 1) ≤ ↑nK * VV 0 0 (nsq y)
  have z (h : 5.2 ≤ nsq y) (θ) : interp Tb (rot θ y 0) (rot θ y 1) = 0 := interp0 F (by
    --> h : 5.2 ≤ nsq y;  θ : ℝ  ⊢ 52000 ≤ (rot θ) y 0 ^ 2 + (rot θ) y 1 ^ 2
    rw [rot0, rot1]; unfold nsq at h; /-> h : 5.2 ≤ y 0 ^ 2 + y 1 ^ 2  ⊢ 52000 ≤ (100 * (cos θ * y 0 - sin θ * y 1)) ^ 2 + (100 * (sin θ * y 0 + cos θ * y 1)) ^ 2 -/ linear_combination 10000 * h - 10000 * (y 0 ^ 2 + y 1 ^ 2) * sin_sq_add_cos_sq θ)
  obtain h | ⟨i, x, I⟩ := cover F (nsq_nn y)
  --> h : se nI ≤ nsq y
  · simp only [z (by linarith [F.2.1.2.2.1]), sum_const_zero, VV_tail F h]
    --> ⊢ 0 ≤ ↑nK * (sl 0 * sk 0 (nsq y))
    exact mul_nonneg (by positivity) (mul_nonneg (F.2.2.1.2.2 0 (by simp)).1 (slk_p _).le)
  --> i : ℕ;  x : ℝ;  I : In i x (nsq y)
  · grw [← (Enc.lin (G0 i / nK) (10000 * sh i * G1 i / nK) x).le (VV_enc F I 0).1 I.hx (F.2.2.2.2.1 i I.hi)]
    --> ⊢ … ≤ ↑nK * (G0 i / ↑nK + 10000 * sh i * G1 i / ↑nK * x)
    refine le_trans (b := G0 i + 10000 * sh i * G1 i * x) ?_ (le_of_eq (by field_simp))
    --> ⊢ … ≤ G0 i + 10000 * sh i * G1 i * x
    by_cases h : 5.2 ≤ se i
    --> h : 5.2 ≤ se i
    · simp [z (h.trans I.lo), G0, G1, h]
    --> h : ¬5.2 ≤ se i
    · exact circ F I h
lemma good1 (F : Facts) (m) (h : m ≤ nT) : Good (VV m 0) (val0 + ∑ n ∈ range m, (2 / √3 * (∑ a ∈ range nA, pc n 0 a) ^ 2 - ∑ j ∈ range nJ, KC n 0 0 0 j) / 2) := by
  induction m with
  --> h : 0 ≤ nT  ⊢ Good (VV 0 0) (val0 + ∑ n ∈ range 0, …)
  | zero => simpa using good0 F
  | succ m ih =>
    --> ih : m ≤ nT → Good (VV m 0) (val0 + ∑ n ∈ range m, (2 / √3 * (∑ a ∈ range nA, pc n 0 a) ^ 2 - ∑ j ∈ range nJ, KC n 0 0 0 j) / 2)
    --> h : m + 1 ≤ nT  ⊢ Good (VV (m + 1) 0) (val0 + ∑ n ∈ range (m + 1), …)
    have := (ih (by omega)).step ((VV_sm m).b 0 (by simp)) (VV_sm (m + 1)) (τ := ta) (fun _ => by unfold ta; positivity) nA (pc m 0) (pc m 1) (step_ok F h)
    --> this : Good (VV (m + 1) 0) (val0 + ∑ n ∈ range m, (2 / √3 * (∑ a ∈ range nA, pc n 0 a) ^ 2 - ∑ j ∈ range nJ, KC n 0 0 0 j) / 2 + (2 / √3 * (∑ a ∈ range nA, pc m 0 a) ^ 2 - Kern nA ta (pc m 0) (pc m 0) 0 0) / 2)
    rw [← Kn, Kn_eq F] at this
    --> this : Good (VV (m + 1) 0) (… + (… - ∑ j ∈ range nJ, KC m 0 0 0 j * rexp (-tt j * 0)) / 2)
    simpa [sum_range_succ, add_assoc] using this
lemma ex_sq {s : ℝ} (h : 0 < s) : ∃ r, 0 < r ∧ r ^ 2 = s := ⟨_, sqrt_pos.2 h, sq_sqrt h.le⟩
lemma lower (F : Facts) : Claim 81.13402 := by
  have p (j) : 0 < sg (nJ + j) := by unfold sg; /-> ⊢ 0 < (↑(sig (nJ + j)) + 2) / 100 -/ positivity
  refine ((good1 F nT le_rfl).wide (VV_sm _) p wp nW).claim (((VV_sm _).add (Sm.sum nW fun j => (G2_sm (p j) 2).mul (wp j ^ 2))).b 0 (by simp)) (fun s hs => ?_) F.2.2.2.2.2.2.2.1
  --> s : ℝ;  hs : 0 < s  ⊢ VV nT 0 s + ∑ j ∈ range nW, wp j ^ 2 * G2 (sg (nJ + j)) 0 s ≤ 14 / √s ^ 3
  have e (j) : wp j ^ 2 * G2 (sg (nJ + j)) 0 s = WC j * exp (-tt (nJ + j) * s) := by unfold G2 WC tt; /-> ⊢ wp j ^ 2 * ((-(1 / (4 * sg (nJ + j)))) ^ 0 / (4 * π * sg (nJ + j)) * rexp (-(1 / (4 * sg (nJ + j))) * s)) = wp j ^ 2 / (4 * π * sg (nJ + j)) * rexp (-(1 / (4 * sg (nJ + j))) * s) -/ ring
  simp only [e]
  --> ⊢ VV nT 0 s + ∑ x ∈ range nW, WC x * rexp (-tt (nJ + x) * s) ≤ 14 / √s ^ 3
  obtain ⟨r, r0, hr⟩ := ex_sq hs
  --> r : ℝ;  r0 : 0 < r;  hr : r ^ 2 = s
  obtain h | ⟨i, x, I⟩ := cover F hs.le
  --> h : se nI ≤ s
  · have a := (abs_le.1 (gs_tail F h F.2.2.2.1.2 zero_le_one 0 (by simp))).2
    --> a : s ^ 0 * ∑ j ∈ range nW, WC j * rexp (-tt (nJ + j) * s) ≤ 1 * slk s
    have b := mul_le_mul_of_nonneg_right (F.2.2.1.2.2 nT (by simp)).2 (slk_p s).le
    --> b : sl nT * slk s ≤ 1 * slk s
    rw [VV_tail F h, sk]
    --> ⊢ sl nT * slk s + ∑ x ∈ range nW, WC x * rexp (-tt (nJ + x) * s) ≤ 14 / √s ^ 3
    refine le_trans (b := 2 * slk s) (by linarith) ?_
    --> ⊢ 2 * slk s ≤ 14 / √s ^ 3
    have : 1 ≤ r := by nlinarith [F.2.1.2.2.1]
    rw [← hr, sqrt_sq r0.le, slk, mul_one_div]; gcongr
    --> ⊢ 2 ≤ 14
    · norm_num
    --> ⊢ r ^ 3 ≤ 1 + r ^ 2 * r ^ 2
    · nlinarith [pow_pos r0 3]
  --> i : ℕ;  x : ℝ;  I : In i x s
  · have a : Enc (FI i) x _ := (VV_enc F I nT).1.add (gs_enc I nW WC (nJ + ·))
    --> a : Enc (FI i) x (VV nT 0 s + ∑ j ∈ range nW, WC j * rexp (-tt (nJ + j) * s))
    obtain h | h := F.2.2.2.2.2.2.1 i I.hi
    --> h : 0 ≤ gap (FI i 0) (FI i 1) (FI i 2) (14 / √(se (i + 1)) ^ 3) 0 0
    · refine (a.le (.lin (14 / √(se (i + 1)) ^ 3) 0 x) I.hx h).trans ?_
      --> ⊢ 14 / √(se (i + 1)) ^ 3 + 0 * x ≤ 14 / √s ^ 3
      rw [zero_mul, add_zero]; /-> ⊢ 14 / √(se (i + 1)) ^ 3 ≤ 14 / √s ^ 3 -/ grw [← I.up]
    --> h : 0 ≤ gap (FI i 0) (FI i 1) (FI i 2) (14 / √(sm i) ^ 3) (-21 * sh i / √(sm i) ^ 5) 0
    refine (a.le (.lin (14 / √(sm i) ^ 3) (-21 * sh i / √(sm i) ^ 5) x) I.hx h).trans ?_
    --> ⊢ 14 / √(sm i) ^ 3 + -21 * sh i / √(sm i) ^ 5 * x ≤ 14 / √s ^ 3
    obtain ⟨m, m0, hm⟩ := ex_sq I.m0
    --> m : ℝ;  m0 : 0 < m;  hm : m ^ 2 = sm i
    rw [div_mul_eq_mul_div, mul_assoc, show sh i * x = s - sm i by linarith [I.e], ← hm, ← hr, sqrt_sq r0.le, sqrt_sq m0.le]
    --> ⊢ 14 / m ^ 3 + -21 * (r ^ 2 - m ^ 2) / m ^ 5 ≤ 14 / r ^ 3
    have : 0 ≤ (r - m) ^ 2 * (3 * r ^ 3 + 6 * r ^ 2 * m + 4 * r * m ^ 2 + 2 * m ^ 3) := by positivity
    field_simp; /-> ⊢ r ^ 3 * (14 * m ^ 2 + -(21 * (r ^ 2 - m ^ 2))) ≤ 14 * m ^ 5 -/ linarith
end Numerics
end
noncomputable section
open Real Finset
namespace Numerics
lemma vv_up {a y : ℝ} (ha : 0 < a) (hy : 0 ≤ y) : vv (a * (1 + y)) ≤ 14 / √a ^ 3 * (1 + y * (3 * y - 3 / 2)) := by
  rw [vv, sqrt_mul ha.le, mul_pow, ← div_div, div_eq_mul_inv _ (√(1 + y) ^ 3)]; gcongr
  --> ⊢ (√(1 + y) ^ 3)⁻¹ ≤ 1 + y * (3 * y - 3 / 2)
  have : 1 + 3 / 2 * y ≤ √(1 + y) ^ 3 := by
    have : 0 ≤ (√(1 + y) - 1) ^ 2 * (2 * √(1 + y) + 1) := by positivity
    linarith [sq_sqrt (show 0 ≤ 1 + y by positivity)]
  grw [← this, inv_le_iff_one_le_mul₀ (by positivity)]; /-> ⊢ 1 ≤ (1 + y * (3 * y - 3 / 2)) * (1 + 3 / 2 * y) -/ linarith [pow_nonneg hy 2, pow_nonneg hy 3]
lemma UF_ok (F : Facts) (s) (hs : 0 ≤ s) : vc s ≤ UF s := by
  obtain ⟨U0, t0, nn, a, b, c, d⟩ := F.2.2.2.2.2.2.2.2.1
  --> U0 : 0 < nU;  t0 : ut 0 = 0;  nn : ∀ j < nU, 0 ≤ uc j ∧ 0 ≤ ut j;  a : 14000000 ≤ UF (ug 0)
  --> b : 0 < ug nG;  c : 14 / √(ug nG) ^ 3 ≤ uc 0
  --> d : ∀ i < nG, 0 < ug i ∧ 14 / √(ug i) ^ 3 + (ug (i + 1) / ug i - 1) * |ug i * UD (ug i) + 14 / √(ug i) ^ 3 * (3 * (ug (i + 1) / ug i - 1) - 3 / 2)| ≤ UF (ug i)
  have c0 (j) (h : j ∈ range nU) := nn j (mem_range.1 h)
  --> c0 : ∀ j ∈ range nU, 0 ≤ uc j ∧ 0 ≤ ut j
  rcases le_total s (ug 0) with h | h
  --> h : s ≤ ug 0
  · refine (min_le_right _ _).trans (a.trans (sum_le_sum fun j hj => ?_))
    --> j : ℕ;  hj : j ∈ range nU  ⊢ uc j * rexp (-ut j * ug 0) ≤ uc j * rexp (-ut j * s)
    have ⟨_, _⟩ := c0 j hj
    --> left✝ : 0 ≤ uc j;  right✝ : 0 ≤ ut j
    simp only [neg_mul]; /-> ⊢ uc j * rexp (-(ut j * ug 0)) ≤ uc j * rexp (-(ut j * s)) -/ gcongr
  --> h : ug 0 ≤ s
  refine (min_le_left _ _).trans ?_
  --> ⊢ vv s ≤ UF s
  obtain h | ⟨i, hi, h, k⟩ := locate ug h nG
  --> h : ug nG ≤ s
  · refine le_trans ?_ (single_le_sum (fun j hj => mul_nonneg (c0 j hj).1 (exp_pos _).le) (mem_range.2 U0))
    --> ⊢ vv s ≤ uc 0 * rexp (-ut 0 * s)
    simp only [t0, neg_zero, zero_mul, exp_zero, mul_one, vv]; /-> ⊢ 14 / √s ^ 3 ≤ uc 0 -/ grw [← h, c]
  --> i : ℕ;  hi : i < nG;  h : ug i ≤ s;  k : s ≤ ug (i + 1)
  have ⟨g0, d⟩ := d i hi
  --> g0 : 0 < ug i
  --> d : 14 / √(ug i) ^ 3 + (ug (i + 1) / ug i - 1) * |ug i * UD (ug i) + 14 / √(ug i) ^ 3 * (3 * (ug (i + 1) / ug i - 1) - 3 / 2)| ≤ UF (ug i)
  obtain ⟨y, rfl⟩ : ∃ y, s = ug i * (1 + y) := ⟨s / ug i - 1, by field_simp; /-> ⊢ s = ug i + (s - ug i) -/ ring⟩
  --> ⊢ vv (ug i * (1 + y)) ≤ UF (ug i * (1 + y))
  have y0 : 0 ≤ y := by nlinarith only [h, g0]
  have y1 : y ≤ ug (i + 1) / ug i - 1 := by rw [le_sub_iff_add_le, le_div_iff₀ g0]; /-> ⊢ (y + 1) * ug i ≤ ug (i + 1) -/ linarith
  generalize ug (i + 1) / ug i - 1 = Y at *
  --> Y : ℝ;  d : 14 / √(ug i) ^ 3 + Y * |ug i * UD (ug i) + 14 / √(ug i) ^ 3 * (3 * Y - 3 / 2)| ≤ UF (ug i)
  --> y1 : y ≤ Y
  have t : UF (ug i) - y * ug i * UD (ug i) ≤ UF (ug i * (1 + y)) := by
    simp only [UF, UD, mul_sum, ← sum_sub_distrib]
    --> ⊢ ∑ x ∈ range nU, (uc x * rexp (-ut x * ug i) - y * ug i * (uc x * rexp (-ut x * ug i) * ut x)) ≤ ∑ j ∈ range nU, uc j * rexp (-ut j * (ug i * (1 + y)))
    refine sum_le_sum fun j hj => ?_
    --> j : ℕ;  hj : j ∈ range nU
    --> ⊢ uc j * rexp (-ut j * ug i) - y * ug i * (uc j * rexp (-ut j * ug i) * ut j) ≤ …
    have := (c0 j hj).1
    --> this : 0 ≤ uc j
    rw [show -ut j * (ug i * (1 + y)) = -ut j * ug i + -(ut j * ug i * y) by ring, exp_add]
    --> ⊢ … ≤ uc j * (rexp (-ut j * ug i) * rexp (-(ut j * ug i * y)))
    grw [← add_one_le_exp (-(ut j * ug i * y))]; /-> ⊢ … ≤ uc j * (rexp (-ut j * ug i) * (-(ut j * ug i * y) + 1)) -/ linarith
  have v : vv (ug i * (1 + y)) ≤ 14 / √(ug i) ^ 3 * (1 + y * (3 * Y - 3 / 2)) := (vv_up g0 y0).trans (by gcongr)
  have := le_am ((abs_of_nonneg y0).trans_le y1) (ug i * UD (ug i) + 14 / √(ug i) ^ 3 * (3 * Y - 3 / 2))
  --> this : (ug i * UD (ug i) + 14 / √(ug i) ^ 3 * (3 * Y - 3 / 2)) * y ≤ |ug i * UD (ug i) + 14 / √(ug i) ^ 3 * (3 * Y - 3 / 2)| * Y
  linarith
irreducible_def Sq (m : ℕ) : Finset Z2 := Icc (-m : ℤ) m ×ˢ Icc (-m : ℤ) m
lemma mem_Sq (m d) : d ∈ Sq m ↔ (-m ≤ d.1 ∧ d.1 ≤ m) ∧ -m ≤ d.2 ∧ d.2 ≤ m := by simp only [Sq, mem_product, mem_Icc]
lemma Sq_m {m n} (h : m ≤ n) : Sq m ⊆ Sq n := fun d => by simp only [mem_Sq]; /-> ⊢ (-↑m ≤ d.1 ∧ d.1 ≤ ↑m) ∧ -↑m ≤ d.2 ∧ d.2 ≤ ↑m → (-↑n ≤ d.1 ∧ d.1 ≤ ↑n) ∧ -↑n ≤ d.2 ∧ d.2 ≤ ↑n -/ omega
irreducible_def SS : Finset Z3 := (Icc 0 20 ×ˢ Icc (-20) 20) ×ˢ univ
def ff (a : Fin 2) (p : Z3) := FL a p.2 (p.1.1 + 400).toNat (p.1.2 + 400).toNat
lemma CV_eq (a b : Fin 2) (i j : ℕ) (d : Z2) (h : d.1 = i - 300) (k : d.2 = j - 300) : Cov SS ff a b d = CV a b i j := by
  rw [Cov, SS, sum_product_right, CV, sum_range]
  --> ⊢ ∑ y, ∑ x ∈ Icc 0 20 ×ˢ Icc (-20) 20, ff a (x, y) * ff b ((x, y) + (d, 0)) = ∑ i_1, ∑ p ∈ range 21, ∑ q ∈ range 41, FL (↑a) (↑i_1) (p + 400) (q + 380) * FL (↑b) (↑i_1) (p + i + 100) (q + j + 80)
  refine sum_congr rfl fun c _ => ?_
  --> c : Fin 2;  x✝ : c ∈ univ
  --> ⊢ ∑ x ∈ Icc 0 20 ×ˢ Icc (-20) 20, ff a (x, c) * ff b ((x, c) + (d, 0)) = ∑ p ∈ range 21, ∑ q ∈ range 41, FL (↑a) (↑c) (p + 400) (q + 380) * FL (↑b) (↑c) (p + i + 100) (q + j + 80)
  rw [sum_rect _ _ _ _ _ 21 41 rfl rfl]
  --> ⊢ ∑ i ∈ range 21, ∑ j ∈ range 41, ff a ((0 + ↑i, -20 + ↑j), c) * ff b (((0 + ↑i, -20 + ↑j), c) + (d, 0)) = …
  refine sum_congr rfl fun p _ => sum_congr rfl fun q _ => ?_
  --> p : ℕ;  x✝¹ : p ∈ range 21;  q : ℕ;  x✝ : q ∈ range 41
  --> ⊢ ff a ((0 + ↑p, -20 + ↑q), c) * ff b (((0 + ↑p, -20 + ↑q), c) + (d, 0)) = …
  simp only [ff, Prod.fst_add, Prod.snd_add, add_zero]; /-> ⊢ FL (↑a) (↑c) (0 + ↑p + 400).toNat (-20 + ↑q + 400).toNat * FL (↑b) (↑c) (0 + ↑p + d.1 + 400).toNat (-20 + ↑q + d.2 + 400).toNat = … -/ congr 2 <;> omega
def qf (d : Z2) : ℝ := 0.9999998 ^ 2 * (d.1 * d.1 + d.1 * d.2 + d.2 * d.2)
lemma qf_ge {m d} (h : d ∉ Sq m) : (0.86 * (m + 1)) ^ 2 ≤ qf d := by
  have : m + 1 ≤ |d.1| ∨ m + 1 ≤ |d.2| := by rw [mem_Sq] at h; simp only [le_abs]; /-> h : ¬((-↑m ≤ d.1 ∧ d.1 ≤ ↑m) ∧ -↑m ≤ d.2 ∧ d.2 ≤ ↑m)  ⊢ (↑m + 1 ≤ d.1 ∨ ↑m + 1 ≤ -d.1) ∨ ↑m + 1 ≤ d.2 ∨ ↑m + 1 ≤ -d.2 -/ omega
  unfold qf
  --> ⊢ (0.86 * (↑m + 1)) ^ 2 ≤ 0.9999998 ^ 2 * (↑d.1 * ↑d.1 + ↑d.1 * ↑d.2 + ↑d.2 * ↑d.2)
  rcases this with h | h <;> have := pow_le_pow_left₀ (by positivity) h 2 <;> rw [sq_abs] at this <;> rify at this <;>
    linarith [sq_nonneg (2 * d.1 + d.2 : ℝ), sq_nonneg (2 * d.2 + d.1 : ℝ), sq_nonneg (m + 1 : ℝ)]
lemma far_m {a b} (h : 0 < a) (k : a ≤ b) : far b ≤ far a := by
  have e {a} (h : 0 < a) : far a = 14 / √a ^ 3 + 2464 / √a ^ 5 := by
    obtain ⟨r, r0, rfl⟩ := ex_sq h
    --> k : a ≤ b;  r : ℝ;  r0 : 0 < r;  h : 0 < r ^ 2
    --> ⊢ far (r ^ 2) = 14 / √(r ^ 2) ^ 3 + 2464 / √(r ^ 2) ^ 5
    rw [far, sqrt_sq r0.le]; /-> ⊢ (14 * r ^ 2 + 2464) / r ^ 5 = 14 / r ^ 3 + 2464 / r ^ 5 -/ field_simp
  rw [e h, e (h.trans_le k)]; /-> ⊢ 14 / √b ^ 3 + 2464 / √b ^ 5 ≤ 14 / √a ^ 3 + 2464 / √a ^ 5 -/ gcongr
def en (d : Z2) := if d = 0 then 0 else if d ∈ Sq 300 then near (lat d 0) (lat d 1) (Rel2 SS ff 0 0 d) (Rel2 SS ff 0 1 d) (Rel2 SS ff 1 1 d) else far (qf d)
lemma en_far {m d} (k : 300 ≤ m) (h : d ∉ Sq m) : en d = far (qf d) := by
  rw [en, if_neg fun e => h (by simp [e, mem_Sq]), if_neg fun e => h (Sq_m k e)]
lemma en_tail (m n : ℕ) (hm : 80000 ≤ m) (h : m ≤ n) : ∑ d ∈ Sq n, en d + 192 / n ≤ ∑ d ∈ Sq m, en d + 192 / m := by
  induction n, h using Nat.le_induction with
  --> ⊢ ∑ d ∈ Sq m, en d + 192 / ↑m ≤ ∑ d ∈ Sq m, en d + 192 / ↑m
  | base => rfl
  | succ n h ih =>
    --> ih : ∑ d ∈ Sq n, en d + 192 / ↑n ≤ ∑ d ∈ Sq m, en d + 192 / ↑m
    --> ⊢ ∑ d ∈ Sq (n + 1), en d + 192 / ↑(n + 1) ≤ ∑ d ∈ Sq m, en d + 192 / ↑m
    have c (n) : #(Sq n) = (2 * n + 1) * (2 * n + 1) := by rw [Sq, card_product, Int.card_Icc]; /-> ⊢ (↑n + 1 - -↑n).toNat * (↑n + 1 - -↑n).toNat = (2 * n + 1) * (2 * n + 1) -/ congr 1 <;> omega
    have s := Sq_m (n.le_add_right 1)
    --> s : Sq n ⊆ Sq (n + 1)
    have a := sum_le_card_nsmul (Sq (n + 1) \ Sq n) en _ fun d hd => (en_far (by omega) (mem_sdiff.1 hd).2).trans_le (far_m (by positivity) (qf_ge (mem_sdiff.1 hd).2))
    --> a : (Sq (n + 1) \ Sq n).sum en ≤ #(Sq (n + 1) \ Sq n) • far ((0.86 * (↑n + 1)) ^ 2)
    rw [card_sdiff_of_subset s, c, c, Nat.sub_eq_of_eq_add (c := 8 * (n + 1)) (by ring), far, sqrt_sq (by positivity), nsmul_eq_mul] at a
    --> a : (Sq (n + 1) \ Sq n).sum en ≤ ↑(8 * (n + 1)) * ((14 * (0.86 * (↑n + 1)) ^ 2 + 2464) / (0.86 * (↑n + 1)) ^ 5)
    grw [← ih, ← sum_sdiff s, a, add_right_comm, add_comm _ (∑ d ∈ Sq n, en d)]
    --> ⊢ ∑ d ∈ Sq n, en d + (↑(8 * (n + 1)) * ((14 * (0.86 * (↑n + 1)) ^ 2 + 2464) / (0.86 * (↑n + 1)) ^ 5) + 192 / ↑(n + 1)) ≤ ∑ d ∈ Sq n, en d + 192 / ↑n
    refine add_le_add le_rfl ?_
    --> ⊢ ↑(8 * (n + 1)) * ((14 * (0.86 * (↑n + 1)) ^ 2 + 2464) / (0.86 * (↑n + 1)) ^ 5) + 192 / ↑(n + 1) ≤ 192 / ↑n
    have : (80000 : ℝ) ≤ n := by exact_mod_cast hm.trans h
    push_cast; field_simp; /-> ⊢ ↑n * (8 * ((↑n + 1) ^ 2 * 14 * 0.86 ^ 2 + 2464) + (↑n + 1) ^ 3 * 0.86 ^ 5 * 192) ≤ (↑n + 1) ^ 4 * 0.86 ^ 5 * 192 -/ nlinarith only [this, pow_nonneg (n.cast_nonneg (α := ℝ)) 3]
lemma EN_eq (i j : ℕ) : en (-2000 + i, -2000 + j) = EN i j := by
  refine if_congr (by simp only [Prod.mk_eq_zero]; omega) rfl (if_ctx_congr (by simp only [mem_Sq]; omega) (fun h => ?_) fun _ => ?_)
  --> h : 1700 ≤ i ∧ i ≤ 2300 ∧ 1700 ≤ j ∧ j ≤ 2300
  --> ⊢ near (lat (-2000 + ↑i, -2000 + ↑j) 0) (lat (-2000 + ↑i, -2000 + ↑j) 1) (Rel2 SS ff 0 0 (-2000 + ↑i, -2000 + ↑j)) (Rel2 SS ff 0 1 (-2000 + ↑i, -2000 + ↑j)) (Rel2 SS ff 1 1 (-2000 + ↑i, -2000 + ↑j)) = near (0.9999998 * (↑i - 2000 + (↑j - 2000) / 2)) (0.9999998 * (√3 / 2 * (↑j - 2000))) (RL 0 0 (i - 1700) (j - 1700)) (RL 0 1 (i - 1700) (j - 1700)) (RL 1 1 (i - 1700) (j - 1700))
  · have e (a b) : Rel2 SS ff a b (-2000 + i, -2000 + j) = RL a b (i - 1700) (j - 1700) := by
      have e (a b) := CV_eq a b (i - 1700) (j - 1700) (-2000 + i, -2000 + j) (by dsimp only; omega) (by dsimp only; /-> ⊢ -2000 + ↑j = ↑(j - 1700) - 300 -/ omega)
      --> e : ∀ (a b : Fin 2), Cov SS ff a b (-2000 + ↑i, -2000 + ↑j) = CV (↑a) (↑b) (i - 1700) (j - 1700)
      rw [Rel2, RL, e, e, CV_eq a b 300 300 0 rfl rfl]
    simp only [e]; /-> ⊢ near (lat (-2000 + ↑i, -2000 + ↑j) 0) (lat (-2000 + ↑i, -2000 + ↑j) 1) (RL (↑0) (↑0) (i - 1700) (j - 1700)) (RL (↑0) (↑1) (i - 1700) (j - 1700)) (RL (↑1) (↑1) (i - 1700) (j - 1700)) = … -/ simp [lat, neg_add_eq_sub]
  --> x✝ : ¬(1700 ≤ i ∧ i ≤ 2300 ∧ 1700 ≤ j ∧ j ≤ 2300)
  --> ⊢ far (qf (-2000 + ↑i, -2000 + ↑j)) = far (0.9999998 ^ 2 * ((↑i - 2000) * (↑i - 2000) + (↑i - 2000) * (↑j - 2000) + (↑j - 2000) * (↑j - 2000)))
  · simp [qf, neg_add_eq_sub]
lemma EF_le (F : Facts) (i j : ℕ) (hi : i < 160001) (hj : j < 160001) (d : Z2) (a : i = d.1 + 80000) (b : j = d.2 + 80000) : (if d ∈ Sq 2000 then 0 else en d) ≤ EF i j / 100000000000000000000 := by
  split_ifs with h
  --> h : d ∈ Sq 2000  ⊢ 0 ≤ ↑(EF i j) / 100000000000000000000
  · positivity
  --> h : d ∉ Sq 2000  ⊢ en d ≤ ↑(EF i j) / 100000000000000000000
  rw [EF, if_neg (by rw [mem_Sq] at h; omega), en_far (by simp) h]
  --> ⊢ far (qf d) ≤ ↑(fn ((i * i + i * j + j * j + 19200000000 - 240000 * (i + j)) / 32768 - 1)) / 100000000000000000000
  have q1 : 32768 ≤ d.1 * d.1 + d.1 * d.2 + d.2 * d.2 := by have := qf_ge h; unfold qf at this; push_cast at this; rify; /-> this : (0.86 * (2000 + 1)) ^ 2 ≤ 0.9999998 ^ 2 * (↑d.1 * ↑d.1 + ↑d.1 * ↑d.2 + ↑d.2 * ↑d.2)  ⊢ 32768 ≤ ↑d.1 * ↑d.1 + ↑d.1 * ↑d.2 + ↑d.2 * ↑d.2 -/ linarith
  have q2 : d.1 * d.1 + d.1 * d.2 + d.2 * d.2 ≤ 19200000000 := by
    linarith [sq_nonneg (d.1 - d.2), sq_le_sq' (a := d.1) (b := 80000) (by omega) (by omega), sq_le_sq' (a := d.2) (b := 80000) (by omega) (by omega)]
  have q3 : d.1 * d.1 + d.1 * d.2 + d.2 * d.2 = (i * i + i * j + j * j + 19200000000 : ℕ) - (240000 * (i + j) : ℕ) := by push_cast; rw [a, b]; /-> ⊢ d.1 * d.1 + d.1 * d.2 + d.2 * d.2 = (d.1 + 80000) * (d.1 + 80000) + (d.1 + 80000) * (d.2 + 80000) + (d.2 + 80000) * (d.2 + 80000) + 19200000000 - 240000 * (d.1 + 80000 + (d.2 + 80000)) -/ ring
  generalize i * i + i * j + j * j + 19200000000 = u at *; generalize 240000 * (i + j) = w at *
  --> u w : ℕ;  q3 : d.1 * d.1 + d.1 * d.2 + d.2 * d.2 = ↑u - ↑w
  --> ⊢ far (qf d) ≤ ↑(fn ((u - w) / 32768 - 1)) / 100000000000000000000
  have q4 : 32768 * (((u - w) / 32768 - 1 : ℕ) + 1) ≤ d.1 * d.1 + d.1 * d.2 + d.2 * d.2 := by omega
  refine (far_m (by positivity) ?_).trans (F.2.2.2.2.2.2.2.2.2.1.2.2.2.2 _ (by omega))
  --> ⊢ 0.9999998 ^ 2 * (32768 * (↑((u - w) / 32768 - 1) + 1)) ≤ qf d
  exact mul_le_mul_of_nonneg_left (by exact_mod_cast q4) (by positivity)
lemma en_tot (F : Facts) (s : Finset Z2) : ∑ d ∈ s, en d ≤ tot := by
  obtain ⟨n, h, k⟩ := ((Filter.eventually_ge_atTop 80000).and (s.eventually_all.2 fun d _ => (Filter.eventually_ge_atTop (d.1.natAbs + d.2.natAbs)).mono (q := fun n => d ∈ Sq n) fun n hn => by rw [mem_Sq]; omega)).exists
  --> n : ℕ;  h : 80000 ≤ n;  k : ∀ i ∈ s, i ∈ Sq n
  refine (sum_le_sum_of_subset_of_nonneg k fun d _ _ => ?_).trans ((le_add_of_nonneg_right (by positivity)).trans ((en_tail _ _ le_rfl h).trans ?_))
  --> d : Z2;  x✝¹ : d ∈ Sq n;  x✝ : d ∉ s  ⊢ 0 ≤ en d
  · unfold en; split_ifs
    --> h✝ : d = 0  ⊢ 0 ≤ 0
    · rfl
    --> h✝¹ : ¬d = 0;  h✝ : d ∈ Sq 300
    --> ⊢ 0 ≤ near (lat d 0) (lat d 1) (Rel2 SS ff 0 0 d) (Rel2 SS ff 0 1 d) (Rel2 SS ff 1 1 d)
    · exact sum_nonneg fun j hj => mul_nonneg (F.2.2.2.2.2.2.2.2.1.2.2.1 j (mem_range.1 hj)).1 (div_nonneg (exp_pos _).le (sqrt_nonneg _))
    --> h✝¹ : ¬d = 0;  h✝ : d ∉ Sq 300  ⊢ 0 ≤ far (qf d)
    · have : 0 ≤ qf d := by unfold qf; /-> ⊢ 0 ≤ 0.9999998 ^ 2 * (↑d.1 * ↑d.1 + ↑d.1 * ↑d.2 + ↑d.2 * ↑d.2) -/ linarith [sq_nonneg (2 * d.1 + d.2 : ℝ), sq_nonneg (d.2 : ℝ)]
      unfold far; /-> ⊢ 0 ≤ (14 * qf d + 2464) / √(qf d) ^ 5 -/ positivity
  --> ⊢ ∑ d ∈ Sq 80000, en d + 192 / ↑80000 ≤ tot
  have e (m n a b : ℕ) (h : m ≤ n) (ha : a = 2 * m + 1) (hb : b = 2 * n + 1) (c : ℝ) (h1 : ∀ i j : ℕ, en (-m + i, -m + j) = EN i j)
      (h2 : ∀ i j : ℕ, i < b → j < b → ∀ d : Z2, i = d.1 + n → j = d.2 + n → (if d ∈ Sq m then 0 else en d) ≤ EF i j / c) :
      ∑ d ∈ Sq n, en d ≤ ∑ i ∈ range a, ∑ j ∈ range a, EN i j + (∑ i ∈ range b, ∑ j ∈ range b, EF i j : ℕ) / c := by
    rw [← sum_sdiff (Sq_m h), add_comm, sdiff_eq_filter, sum_filter]
    --> ⊢ (∑ x ∈ Sq m, en x + ∑ a ∈ Sq n, if a ∉ Sq m then en a else 0) ≤ …
    apply add_le_add
    --> ⊢ ∑ x ∈ Sq m, en x ≤ ∑ i ∈ range a, ∑ j ∈ range a, EN i j
    · rw [Sq, sum_rect _ _ _ _ _ a a (by omega) (by omega)]; /-> ⊢ ∑ i ∈ range a, ∑ j ∈ range a, en (-↑m + ↑i, -↑m + ↑j) ≤ ∑ i ∈ range a, ∑ j ∈ range a, EN i j -/ simp only [h1, le_refl]
    --> ⊢ (∑ a ∈ Sq n, if a ∉ Sq m then en a else 0) ≤ ↑(∑ i ∈ range b, ∑ j ∈ range b, EF i j) / c
    · rw [Sq_def n, sum_rect _ _ _ _ _ b b (by omega) (by omega)]
      --> ⊢ (∑ i ∈ range b, ∑ j ∈ range b, if (-↑n + ↑i, -↑n + ↑j) ∉ Sq m then en (-↑n + ↑i, -↑n + ↑j) else 0) ≤ …
      simp only [Nat.cast_sum, sum_div, ite_not]
      --> ⊢ (∑ x ∈ range b, ∑ x_1 ∈ range b, if (-↑n + ↑x, -↑n + ↑x_1) ∈ Sq m then 0 else en (-↑n + ↑x, -↑n + ↑x_1)) ≤ ∑ x ∈ range b, ∑ i ∈ range b, ↑(EF x i) / c
      exact sum_le_sum fun i hi => sum_le_sum fun j hj => h2 i j (mem_range.1 hi) (mem_range.1 hj) _ (by simp) (by simp)
  exact add_le_add (e 2000 80000 4001 160001 (by simp) rfl rfl _ EN_eq (EF_le F)) (by simp)
lemma upper (F : Facts) : ¬Claim 81.93978 := by
  obtain ⟨U, ⟨a, b, c, d, -⟩, ⟨e, f⟩, -⟩ := F.2.2.2.2.2.2.2.2
  --> U : 0 < nU ∧ ut 0 = 0 ∧ (∀ j < nU, 0 ≤ uc j ∧ 0 ≤ ut j) ∧ 14000000 ≤ UF (ug 0) ∧ 0 < ug nG ∧ 14 / √(ug nG) ^ 3 ≤ uc 0 ∧ ∀ i < nG, 0 < ug i ∧ 14 / √(ug i) ^ 3 + (ug (i + 1) / ug i - 1) * |ug i * UD (ug i) + 14 / √(ug i) ^ 3 * (3 * (ug (i + 1) / ug i - 1) - 3 / 2)| ≤ UF (ug i)
  --> a : 0 < FL 0 0 400 400 * FL 1 1 400 400;  b : CV 0 0 300 300 ≤ 1 / 8;  c : CV 1 1 300 300 ≤ 97e-4
  --> d : CV 0 0 300 300 - 2 / √3 * CV 0 1 300 300 + CV 1 1 300 300 / 3 ≤ 129e-4;  e : 2 ≤ tot + 4 * ps
  --> f : tot / 2 + 2 * ps + log (√3 / 2) - log (2 * π * (FL 0 0 400 400 * FL 1 1 400 400)) + 3e-7 ≤ 81.93978
  have cv (a b) := CV_eq a b 300 300 0 rfl rfl
  --> cv : ∀ (a b : Fin 2), Cov SS ff a b 0 = CV (↑a) (↑b) 300 300
  rw [show ps = Psi from div_eq_inv_mul ..] at e f
  --> e : 2 ≤ tot + 4 * Psi
  --> f : tot / 2 + 2 * Psi + log (√3 / 2) - log (2 * π * (FL 0 0 400 400 * FL 1 1 400 400)) + 3e-7 ≤ 81.93978
  refine Filt.upper (S := SS) (f := ff) (en := en) (E := tot) ⟨fun a p hp => if_neg ?_, fun a c i j h => if_neg (by dsimp only; omega), a, ?_, ?_, fun d hd => ?_, if_pos rfl, en_tot F⟩ e f
  --> a : Fin 2;  p : Z3;  hp : p ∉ SS
  --> ⊢ ¬(400 ≤ (p.1.1 + 400).toNat ∧ (p.1.1 + 400).toNat ≤ 420 ∧ 380 ≤ (p.1.2 + 400).toNat ∧ (p.1.2 + 400).toNat ≤ 420 ∧ (400 < (p.1.1 + 400).toNat ∨ 400 < (p.1.2 + 400).toNat ∨ (p.1.2 + 400).toNat = 400 ∧ ↑a ≤ ↑p.2))
  · simp only [SS, mem_product, mem_Icc, mem_univ, and_true] at hp; /-> hp : ¬((0 ≤ p.1.1 ∧ p.1.1 ≤ 20) ∧ -20 ≤ p.1.2 ∧ p.1.2 ≤ 20) -/ omega
  --> ⊢ ∀ (a : Fin 2), Cov SS ff a a 0 ≤ 1 / 8
  · simp only [Fin.forall_fin_two, cv]; /-> ⊢ CV (↑0) (↑0) 300 300 ≤ 1 / 8 ∧ CV (↑1) (↑1) 300 300 ≤ 1 / 8 -/ exact ⟨b, c.trans (by norm_num)⟩
  --> ⊢ ∀ (a : Fin 2), lc a 0 ^ 2 * Cov SS ff 0 0 0 + 2 * lc a 0 * lc a 1 * Cov SS ff 0 1 0 + lc a 1 ^ 2 * Cov SS ff 1 1 0 ≤ 13e-3
  · simp only [Fin.forall_fin_two, cv, lc, Matrix.cons_val_zero, Matrix.cons_val_one, div_pow, sq_sqrt zero_le_three, Fin.val_zero, Fin.val_one]
    --> ⊢ 1 ^ 2 / 0.9999998 ^ 2 * CV 0 0 300 300 + 2 * (1 / 0.9999998) * (-1 / √3 / 0.9999998) * CV 0 1 300 300 + (-1) ^ 2 / 3 / 0.9999998 ^ 2 * CV 1 1 300 300 ≤ 13e-3 ∧ 0 ^ 2 / 0.9999998 ^ 2 * CV 0 0 300 300 + 2 * (0 / 0.9999998) * (2 / √3 / 0.9999998) * CV 0 1 300 300 + 2 ^ 2 / 3 / 0.9999998 ^ 2 * CV 1 1 300 300 ≤ 13e-3
    constructor
    --> ⊢ 1 ^ 2 / 0.9999998 ^ 2 * CV 0 0 300 300 + 2 * (1 / 0.9999998) * (-1 / √3 / 0.9999998) * CV 0 1 300 300 + (-1) ^ 2 / 3 / 0.9999998 ^ 2 * CV 1 1 300 300 ≤ 13e-3
    · ring_nf at d ⊢; /-> d : CV 0 0 300 300 - (√3)⁻¹ * CV 0 1 300 300 * 2 + CV 1 1 300 300 * (1 / 3) ≤ 129 / 10000  ⊢ CV 0 0 300 300 * (25000000000000 / 24999990000001) + (√3)⁻¹ * CV 0 1 300 300 * (-50000000000000 / 24999990000001) + CV 1 1 300 300 * (25000000000000 / 74999970000003) ≤ 13 / 1000 -/ linarith only [d]
    --> ⊢ 0 ^ 2 / 0.9999998 ^ 2 * CV 0 0 300 300 + 2 * (0 / 0.9999998) * (2 / √3 / 0.9999998) * CV 0 1 300 300 + 2 ^ 2 / 3 / 0.9999998 ^ 2 * CV 1 1 300 300 ≤ 13e-3
    · norm_num; /-> ⊢ 100000000000000 / 74999970000003 * CV 1 1 300 300 ≤ 13 / 1000 -/ linarith only [c]
  --> d : Z2;  hd : d ≠ 0
  --> ⊢ Maj (lat d 0) (lat d 1) (Rel2 SS ff 0 0 d) (Rel2 SS ff 0 1 d) (Rel2 SS ff 1 1 d) (en d)
  · rw [en, if_neg hd]; split_ifs with h
    --> h : d ∈ Sq 300
    --> ⊢ Maj (lat d 0) (lat d 1) (Rel2 SS ff 0 0 d) (Rel2 SS ff 0 1 d) (Rel2 SS ff 1 1 d) (near (lat d 0) (lat d 1) (Rel2 SS ff 0 0 d) (Rel2 SS ff 0 1 d) (Rel2 SS ff 1 1 d))
    · exact maj_near (fun j hj => (U.2.2.1 j hj).2) (UF_ok F) _ _ _ _ _
    --> h : d ∉ Sq 300
    --> ⊢ Maj (lat d 0) (lat d 1) (Rel2 SS ff 0 0 d) (Rel2 SS ff 0 1 d) (Rel2 SS ff 1 1 d) (far (qf d))
    · have : qf d = lat d 0 ^ 2 + lat d 1 ^ 2 := by simp [qf, lat, mul_pow, div_pow]; /-> ⊢ 0.9999998 ^ 2 * (↑d.1 * ↑d.1 + ↑d.1 * ↑d.2 + ↑d.2 * ↑d.2) = 0.9999998 ^ 2 * (↑d.1 + ↑d.2 / 2) ^ 2 + 0.9999998 ^ 2 * (3 / 2 ^ 2 * ↑d.2 ^ 2) -/ ring
      rw [this]; /-> ⊢ Maj (lat d 0) (lat d 1) (Rel2 SS ff 0 0 d) (Rel2 SS ff 0 1 d) (Rel2 SS ff 1 1 d) (far (lat d 0 ^ 2 + lat d 1 ^ 2)) -/ exact maj_far (this ▸ le_trans (by norm_num) (qf_ge h)) _ _ _
end Numerics
end

theorem main : Facts → Claim (81.13402) ∧ ¬Claim (81.93978) :=
  fun F => ⟨Numerics.lower F, Numerics.upper F⟩
```
